# Energy of the face-centred cubic cluster Ne₁₃: bounds proved in Lean

## Problem

I want rigorous lower and upper bounds on the ground-state energy of the face-centred cubic cluster Ne₁₃, in hartree. It has 130 electrons, whose total spin is free. The Hamiltonian is the nonrelativistic Coulomb one, with fixed point nuclei, and the energy includes their repulsion. The Lean file below gives their positions in bohr.

## Result

The exact value is between -1687.36441 and -1673.8028. The bounds differ by 0.8% of the size of the lower one.

## The claim in Lean 4

```lean
import Mathlib

open MeasureTheory

abbrev Space := EuclideanSpace ℝ (Fin 3)

/-- `N` quantum particles: their masses, their potential energy, and a condition on their wave function. -/
structure Particles (N : ℕ) where
  mass : Fin N → ℝ
  potential : (Fin N → Space) → ℝ
  Allowed : ((Fin N → Space) → ℝ) → Prop

def Particles.IsState {N : ℕ} (S : Particles N) (ψ : (Fin N → Space) → ℝ) : Prop :=
  ContDiff ℝ (⊤ : ℕ∞) ψ ∧ HasCompactSupport ψ ∧ S.Allowed ψ ∧ ∫ x, ψ x ^ 2 = 1

noncomputable def kinetic {N : ℕ} (mass : Fin N → ℝ) (ψ : (Fin N → Space) → ℝ)
    (x : Fin N → Space) : ℝ :=
  ∑ i, ∑ k, fderiv ℝ ψ x (Pi.single i (EuclideanSpace.single k 1)) ^ 2 / (2 * mass i)

noncomputable def Particles.energy {N : ℕ} (S : Particles N) (ψ : (Fin N → Space) → ℝ) : ℝ :=
  ∫ x, (kinetic S.mass ψ x + S.potential x * ψ x ^ 2)

noncomputable def Particles.groundEnergy {N : ℕ} (S : Particles N) : ℝ :=
  sInf (S.energy '' {ψ | S.IsState ψ})

/-- The Pauli principle for electrons, of which the first `up` have spin up and the rest spin down. -/
def Pauli {N : ℕ} (up : ℕ) (ψ : (Fin N → Space) → ℝ) : Prop :=
  ∀ i j : Fin N, i ≠ j → (i.val < up ↔ j.val < up) → ∀ x, ψ (x ∘ Equiv.swap i j) = -ψ x

/-- The Coulomb energy of electrons at `x`, among nuclei given as (charge, position). -/
noncomputable def coulomb {N : ℕ} (nuclei : List (ℝ × Space)) (x : Fin N → Space) : ℝ :=
  ∑ i, ((∑ j ∈ Finset.Iio i, 1 / ‖x i - x j‖) - (nuclei.map fun n => n.1 / ‖x i - n.2‖).sum)

/-- The Coulomb repulsion of the nuclei, with each pair counted once. -/
noncomputable def nuclearRepulsion : List (ℝ × Space) → ℝ
  | [] => 0
  | n :: rest => (rest.map fun m => n.1 * m.1 / ‖n.2 - m.2‖).sum + nuclearRepulsion rest

/-- `N` electrons, `up` of them with spin up, among fixed nuclei. -/
noncomputable def molecule (N up : ℕ) (nuclei : List (ℝ × Space)) : Particles N where
  mass _ := 1
  potential x := coulomb nuclei x + nuclearRepulsion nuclei
  Allowed := Pauli up

/-- The same particles, with a further condition on their wave function. -/
def Particles.restrict {N : ℕ} (S : Particles N) (P : ((Fin N → Space) → ℝ) → Prop) : Particles N :=
  { S with Allowed := fun ψ => S.Allowed ψ ∧ P ψ }

/-- The same particles, with `V` added to their potential energy. -/
def Particles.perturb {N : ℕ} (S : Particles N) (V : (Fin N → Space) → ℝ) : Particles N :=
  { S with potential := fun x => S.potential x + V x }

/-- The energy levels, by the min-max principle. They are counted from 0, with multiplicity. -/
noncomputable def Particles.level {N : ℕ} (S : Particles N) (k : ℕ) : ℝ :=
  sInf {E | ∃ ψ : Fin (k + 1) → (Fin N → Space) → ℝ, ∀ c : Fin (k + 1) → ℝ, ∑ a, c a ^ 2 = 1 →
    S.IsState (∑ a, c a • ψ a) ∧ S.energy (∑ a, c a • ψ a) ≤ E}

noncomputable def mean {N : ℕ} (f ψ : (Fin N → Space) → ℝ) : ℝ :=
  ∫ x, f x * ψ x ^ 2

/-- The value of `A` in the ground state, or its least value if there are several: the lower limit of
`A ψ` as the energy of `ψ` tends to the lowest. -/
noncomputable def Particles.groundValue {N : ℕ} (S : Particles N) (A : ((Fin N → Space) → ℝ) → ℝ) : ℝ :=
  sSup {a | ∃ ε > 0, ∀ ψ, S.IsState ψ → S.energy ψ ≤ S.groundEnergy + ε → a ≤ A ψ}

noncomputable def nuclei : List (ℝ × Space) :=
  [(10, !₂[0, 4.172, -4.172]), (10, !₂[4.172, 4.172, 0]), (10, !₂[-4.172, 4.172, 0]),
   (10, !₂[0, 4.172, 4.172]), (10, !₂[4.172, 0, -4.172]), (10, !₂[-4.172, 0, -4.172]),
   (10, !₂[0, -4.172, -4.172]), (10, !₂[4.172, 0, 4.172]), (10, !₂[4.172, -4.172, 0]),
   (10, !₂[0, 0, 0]), (10, !₂[-4.172, 0, 4.172]), (10, !₂[-4.172, -4.172, 0]),
   (10, !₂[0, -4.172, 4.172])]

noncomputable def quantity : ℝ :=
  (molecule 130 65 nuclei).groundEnergy

def Claim (bound : ℝ) : Prop :=
  bound ≤ quantity
```

## Numerical facts

These assertions were checked in ball arithmetic. The proof assumes them, as the proposition `Facts` about exact real numbers, with their definitions in the namespace `Numerics`. A body of `...` stands for an array in the certificate.

```python
# Left out here: 45 repetitive lines, which define qm_cell, qm_below_gaussian, qm_below_shell, qm_below_soft, qm_below_power, qm_below_poles, qm_choices, qm_swap, qm_perms, qm_perm, qm_perm_sign.

def hl(a: Nat) -> Nat:
    return 0 if a < 1 else 1 if a < 4 else 2 if a < 9 else 3 if a < 16 else 4 if a < 25 else 5 if a < 36 else 6
def hnt(a: Nat) -> Nat:
    return (((((1 if a < 1 else (1 if a < 2 else 1)) if a < 3 else (1 if a < 4 else (1 if a < 5 else 1))) if a < 6 else ((3 if a < 7 else (1 if a < 8 else 2)) if a < 9 else (2 if a < 10 else (1 if a < 11 else 3)))) if a < 12 else (((3 if a < 13 else (3 if a < 14 else 2)) if a < 15 else (2 if a < 16 else (2 if a < 17 else 2))) if a < 18 else ((3 if a < 19 else (3 if a < 20 else 6)) if a < 21 else (3 if a < 22 else (4 if a < 23 else 2))))) if a < 24 else ((((3 if a < 25 else (3 if a < 26 else 2)) if a < 27 else (5 if a < 28 else (3 if a < 29 else 6))) if a < 30 else ((6 if a < 31 else (6 if a < 32 else 4)) if a < 33 else (5 if a < 34 else (3 if a < 35 else 3)))) if a < 36 else (((3 if a < 37 else (3 if a < 38 else 4)) if a < 39 else (5 if a < 40 else (6 if a < 41 else 6))) if a < 42 else ((10 if a < 43 else (6 if a < 44 else 8)) if a < 45 else ((5 if a < 46 else 7) if a < 47 else (3 if a < 48 else 4))))))
def hcode(a: Nat, t: Nat) -> Nat:
    return (((((10000016000 if a < 1 else (10000016010 if a < 2 else 10000016100)) if a < 3 else (10000016001 if a < 4 else (10000096011 if a < 5 else 10000048110))) if a < 6 else (((9999992002 if t < 1 else (9999992020 if t < 2 else 10000016200)) if a < 7 else (10000048101 if a < 8 else (10000048002 if t < 1 else 9999952020))) if a < 9 else ((10000720012 if t < 1 else 9999760030) if a < 10 else (10000480111 if a < 11 else (9999976012 if t < 1 else (9999976030 if t < 2 else 10000096210)))))) if a < 12 else ((((9999976102 if t < 1 else (9999976120 if t < 2 else 10000016300)) if a < 13 else ((99 … (4174 more characters)
def hex(a: Nat, t: Nat, k: Nat) -> Nat:
    return hcode(a, t) // 10 ** k % 10
def hnrm(l: Nat, m: Nat) -> Real:
    return sqrt((2 * real(l) + 1) * factorial(l - m) / ((real(4) if m == 0 else real(2)) * pi * factorial(l + m)))
@table(49, 10)
def hco(a: Nat, t: Nat) -> Real:
    return hnrm(hl(a), (a - hl(a) * (hl(a) + 1)) + (hl(a) * (hl(a) + 1) - a)) * ((real(hcode(a, t) // 1000) - 10000000) / 16)

@table(40)
def gm(n: Nat) -> Real:
    return sqrt(pi) if n == 0 else real(0) if n == 1 else real(n - 1) / 2 * gm(n - 2)
@table(13, 13)
def gm2(n: Nat, k: Nat) -> Real:
    return choose(n, k) * gm(n - k)
@table(49, 49, 13, 13, 13)
def angA(a: Nat, c: Nat, i: Nat, j: Nat, k: Nat) -> Real:
    return sum(hco(a, t) * hco(c, u) * (gm(hex(a, t, 0) + hex(c, u, 0) + i) * gm(hex(a, t, 1) + hex(c, u, 1) + j) * gm(hex(a, t, 2) + hex(c, u, 2) + k)) for t in range(hnt(a)) for u in range(hnt(c))) if i + j + k < 13 else 0
@table(49, 49, 13, 13, 13)
def angB(a: Nat, c: Nat, i: Nat, j: Nat, k: Nat) -> Real:
    return sum(hco(a, t) * hco(c, u) * (gm2(hex(a, t, 0) + hex(c, u, 0), i) * gm2(hex(a, t, 1) + hex(c, u, 1), j) * gm2(hex(a, t, 2) + hex(c, u, 2), k)) for t in range(hnt(a)) for u in range(hnt(c))) if i + j + k < 13 else 0
def angU(n: Nat, a: Nat, c: Nat, b: Nat, d: Nat) -> Real:
    return sum(angA(a, c, i, j, n - i - j) * angB(b, d, i, j, n - i - j) for i in range(n + 1) for j in range(n - i + 1))
def rad1(al: Real, p: Real, q: Real, na: Nat, nb: Nat, k: Nat) -> Real:
    return (al / (q + al)) ** k / sqrt((q + al) ** (nb - k + 3) * (p + al - al ** 2 / (q + al)) ** (na + k + 3))

def kok(k: Nat, nb: Nat) -> Nat:
    return 1 if k <= nb and (nb - k) % 2 == 0 else 0
def npr(l: Nat) -> Nat:
    return 11 if l == 0 else 10 if l == 1 else 10 - l
def upr(l: Nat) -> Nat:
    return 20 if l == 0 else 15 if l == 1 else 8 if l == 2 else 5 if l == 3 else 3 if l == 4 else 0
def hd1(l: Nat, i: Nat, j: Nat) -> Real: ...

def l_e(l: Nat, i: Nat) -> Real: ...
def l_c(s: Nat, i: Nat) -> Real: ...
def l_fa(j: Nat) -> Real: ...
def l_fc(j: Nat) -> Real: ...
def l_J() -> Nat: ...
def l_pid(a: Nat, c: Nat) -> Nat: ...
def l_pa(p: Nat) -> Nat: ...
def l_pb(p: Nat) -> Nat: ...
assert all((l_pa(l_pid(11 * l + i, 11 * k + j)) == 11 * l + i and l_pb(l_pid(11 * l + i, 11 * k + j)) == 11 * k + j) or (l_pb(l_pid(11 * l + i, 11 * k + j)) == 11 * l + i and l_pa(l_pid(11 * l + i, 11 * k + j)) == 11 * k + j) for l in range(7) for i in range(npr(l)) for k in range(7) for j in range(npr(k)))
assert all(0 < l_e(l, i) and all(0 < l_e(l, i) + l_fa(j) for j in range(l_J())) for l in range(7) for i in range(npr(l)))
def l_pl(p: Nat) -> Nat:
    return l_pa(p) // 11 + l_pb(p) // 11
@table(1326)
def l_pe(p: Nat) -> Real:
    return l_e(l_pa(p) // 11, l_pa(p) % 11) + l_e(l_pb(p) // 11, l_pb(p) % 11)
@table(1326, 7, 1326)
def l_R0(q: Nat, h: Nat, p: Nat) -> Real:
    return sum(l_fc(j) * rad1(l_fa(j), l_pe(p), l_pe(q), l_pl(p), l_pl(q), 2 * h + l_pl(q) % 2) for j in range(l_J())) if 2 * h <= l_pl(q) else 0
@table(1326, 7, 1326)
def l_R1(q: Nat, h: Nat, p: Nat) -> Real:
    return sum(l_c(l_pa(q), i) * sum(l_c(l_pb(q), j) * l_R0(l_pid(11 * (l_pa(q) // 11) + i, 11 * (l_pb(q) // 11) + j), h, p) for j in range(npr(l_pb(q) // 11))) for i in range(npr(l_pa(q) // 11))) if 2 * h <= l_pl(q) else 0
@table(1326, 7, 1326)
def l_R2(q: Nat, h: Nat, p: Nat) -> Real:
    return sum(l_c(l_pa(p), i) * sum(l_c(l_pb(p), j) * l_R1(q, h, l_pid(11 * (l_pa(p) // 11) + i, 11 * (l_pb(p) // 11) + j)) for j in range(npr(l_pb(p) // 11))) for i in range(npr(l_pa(p) // 11))) if 2 * h <= l_pl(q) else 0
def l_R(k: Nat, a: Nat, c: Nat, b: Nat, d: Nat) -> Real:
    return l_R2(l_pid(b, d), k // 2, l_pid(a, c))

def nI(a: Nat, k: Nat) -> Nat:
    return 2906255810029928317 // 3 ** (3 * a + k) % 3
def sq_(j: Nat) -> Real: ...
def sv(j: Nat) -> Real: ...
def sw() -> Real:
    return 1 / (2 * 0.54 ** 2)
@table(5)
def smu(j: Nat) -> Real:
    return 1 / sqrt(sw() + sv(j))
def wt(r: Real) -> Real:
    return min(r ** 2 / 17.405, max(0, 10 * (r - 1.7)))
def sof(m: Real, r: Real) -> Real:
    return 2 * m / sqrt(pi) * boys(0, m ** 2 * r ** 2)
def vlo(u: Real, v: Real) -> Real:
    return sum(sq_(j) * (erf(smu(j) * v) / v if 0 <= sq_(j) else erf(smu(j) * u) / u) for j in range(5))
assert all(0 < sv(j) for j in range(5))
assert sum(abs(sq_(j)) * (2 * smu(j) / sqrt(pi)) for j in range(5)) <= 90
def imesh(i: Nat) -> Real:
    return 2.95 + 0.000001 * i
assert all(0 <= vlo(imesh(i), imesh(i + 1)) - 10 / imesh(i) + 0.25 * (1 - imesh(i + 1) ** 2 / 17.405) for i in range(1220000))
def omesh(i: Nat) -> Real:
    return 0 if i == 20000 else 4.17 * 1.001 ** i
def ocell(r: Real, R: Real, k: Nat) -> Real:
    return qm_below_power(-10, 1, 3, r, R, k) + sum(qm_below_soft(sq_(j), smu(j), 3, r, R, k) for j in range(5))
assert all(-0.000001 <= ocell(omesh(i), omesh(i + 1), 0) + sum(min(0, ocell(omesh(i), omesh(i + 1), k + 1)) for k in range(3)) for i in range(20000))
def nX(a: Nat, k: Nat) -> Real:
    return (real(nI(a, k)) - 1) * 4.172
def nD(a: Nat, b: Nat) -> Real:
    return sqrt(sum((nX(a, k) - nX(b, k)) ** 2 for k in range(3)))
def ens() -> Real:
    return sum(sq_(i) * sof(1 / sqrt(sv(i) + sv(j)), nD(a, b)) * sq_(j) for a in range(13) for i in range(5) for b in range(13) for j in range(5)) / 2
def enn() -> Real:
    return sum(100 / nD(a, b) for a in range(13) for b in range(a))
def ebase() -> Real:
    return enn() - ens() - 130 * (0.250013 + 1 / sqrt(2 * pi * sw()))

def rn(l: Nat) -> Nat:
    return 1499999 if l == 0 else 899999 if l == 1 else 99999
def rx(l: Nat) -> Nat:
    return 0 if l == 0 else 1500000 if l == 1 else 2200000 + 100000 * l
def rl(x: Nat) -> Nat:
    return 0 if x < 1500000 else 1 if x < 2400000 else (x - 2200000) // 100000
def ri(x: Nat) -> Nat:
    return x - rx(rl(x))
def rnode(l: Nat, p: Nat) -> Nat: ...
def rlam(l: Nat, p: Nat) -> Real: ...
@table(7)
def rd(l: Nat) -> Real:
    return exp(8 / real(rn(l))) - 1
def rr(l: Nat, i: Nat) -> Real:
    return 2.95 * exp(8 * real(i) / real(rn(l)) - 8)
def vmin(u: Real, v: Real, w: Real) -> Real:
    return min(u ** 2 * w, v ** 2 * w) - 10 * v
def rq0(l: Nat, i: Nat) -> Real:
    return real(l) * (real(l) + 1) / 2 + vmin(rr(l, i), rr(l, i + 1), vlo(rr(l, i), rr(l, i + 1)) + 0.25 * (1 - wt(rr(l, i + 1)))) if i < rn(l) else 0
@table(2900000)
def rqt(x: Nat) -> Real:
    return rq0(rl(x), ri(x))
def rq(l: Nat, i: Nat) -> Real:
    return rqt(rx(l) + i)
def rK(l: Nat, i: Nat) -> Real:
    return rr(l, i) * (1 / (2 * rd(l)) - (abs(rq(l, i)) * (1 + rd(l)) + 1)) if i < rn(l) else 0
def rW(l: Nat, i: Nat) -> Real:
    return (rr(l, i) * rd(l) * (rq(l, i) - rd(l) * (abs(rq(l, i)) + 1)) if i < rn(l) else 0) + (-5.1 * rr(l, 0) ** 2 if i == 0 else 0) + sum(rlam(l, p) if i == rnode(l, p) else 0 for p in range(3))
@table(2900000)
def rKt(x: Nat) -> Real:
    return rK(rl(x), ri(x))
@table(2900000)
def rDt(x: Nat) -> Real:
    return rW(rl(x), 0) + rKt(x) if x == 0 or ri(x) == 0 else rW(rl(x), ri(x)) + rKt(x) + rKt(x - 1) - rKt(x - 1) ** 2 / rDt(x - 1)
def rD(l: Nat, i: Nat) -> Real:
    return rDt(rx(l) + i)
def rs(l: Nat, p: Nat, r: Real) -> Real:
    return r ** (l + 2) * sum(l_c(11 * l + p, j) * exp(-l_e(l, j) * r ** 2) for j in range(npr(l)))
def rG(l: Nat, p: Nat, i: Nat) -> Real:
    return (rr(l, i) * rd(l) * rs(l, p, rr(l, i)) if i < rn(l) else 0) if p < npr(l) else real(1) if i == rnode(l, p - npr(l)) else real(0)
@table(2900000)
def rrt(x: Nat) -> Real:
    return rr(rl(x), ri(x))
@table(2900000, 11)
def rEt(x: Nat, j: Nat) -> Real:
    return rrt(x) ** (rl(x) + 3) * exp(-l_e(rl(x), j) * rrt(x) ** 2)
def rG2(l: Nat, p: Nat, i: Nat) -> Real:
    return (rd(l) * sum(l_c(11 * l + p, j) * rEt(rx(l) + i, j) for j in range(npr(l))) if i < rn(l) else 0) if p < npr(l) else rG(l, p, i) if p < npr(l) + 3 else 0
@table(2900000, 14)
def rGt(x: Nat, p: Nat) -> Real:
    return rG2(rl(x), p, ri(x))
@table(2900000)
def rTt(x: Nat) -> Real:
    return rKt(x) / rDt(x)
@table(2900000, 14)
def rBt(x: Nat, p: Nat) -> Real:
    return rG2(rl(x), p, 0) if x == 0 or ri(x) == 0 else rGt(x, p) + rTt(x - 1) * rBt(x - 1, p)
def rB(l: Nat, i: Nat, p: Nat) -> Real:
    return rBt(rx(l) + i, p)
def gi(n: Nat, p: Real) -> Real:
    return gm(n) / sqrt(p) ** (n + 1)
def rN(l: Nat, p: Nat, q: Nat) -> Real:
    return sum(l_c(11 * l + p, i) * l_c(11 * l + q, j) * ((1 + (real(l) + 2) ** 2) * gi(2 * l + 4, l_e(l, i) + l_e(l, j)) - 2 * (real(l) + 2) * (l_e(l, i) + l_e(l, j)) * gi(2 * l + 6, l_e(l, i) + l_e(l, j)) + 4 * l_e(l, i) * l_e(l, j) * gi(2 * l + 8, l_e(l, i) + l_e(l, j))) for i in range(npr(l)) for j in range(npr(l)))
@table(7, 14, 14)
def rA(l: Nat, p: Nat, q: Nat) -> Real:
    return sum(rB(l, i, p) * rB(l, i, q) / rD(l, i) for i in range(rn(l) + 1)) + rd(l) * (rN(l, p, q) if p < npr(l) and q < npr(l) else 0)
def rZ(l: Nat, p: Nat, q: Nat) -> Real:
    return (hd1(l, p, q) if q < npr(l) else 0) if p < npr(l) else rlam(l, p - npr(l)) if p == q else 0
assert all(0 < rn(l) and rr(l, 0) <= 0.001 and all(rnode(l, p) < rn(l) + 1 for p in range(3)) and all(0 < rD(l, i) and 0 <= rK(l, i) and -28 <= rq(l, i) for i in range(rn(l) + 1)) for l in range(7))
assert all(psd(npr(l) + 3, lambda i, j: rA(l, i, j) - (0.000000000001 if i == j else 0)) and psd(npr(l) + 3, lambda i, j: rA(l, i, j) - sum(rA(l, k, i) * sum(rZ(l, k, m) * rA(l, m, j) for m in range(npr(l) + 3)) for k in range(npr(l) + 3))) for l in range(7))

def cgh(L: Nat, M: Nat, a: Nat, b: Nat) -> Real: ...
def cgl(L: Nat, M: Nat, a: Nat, b: Nat) -> Real: ...
def cgz(L: Nat, M: Nat, a: Nat, b: Nat) -> Nat: ...
def vb(B: Nat, a: Nat, b: Nat) -> Nat: ...
def rk(k: Nat, B: Nat) -> Nat: ...
def ro(k: Nat, B: Nat) -> Nat: ...
def ud(i: Nat) -> Real: ...
def zd0(r: Nat) -> Real: ...
def zd(B: Nat, r: Nat) -> Real:
    return zd0(r) if B == 0 else 0
def jn(B: Nat) -> Nat: ...
def jx(B: Nat, a: Nat, b: Nat) -> Nat: ...
def ja(B: Nat, j: Nat) -> Nat: ...
def jb(B: Nat, j: Nat) -> Nat: ...
def lh(p: Nat, r: Nat) -> Real: ...
def nM(B: Nat) -> Nat:
    return 2 * (B // 2) + 1
@table(26, 25, 49, 49)
def cg(B: Nat, M: Nat, a: Nat, b: Nat) -> Real:
    return cgh(B // 2, M, a, b) + cgl(B // 2, M, a, b) if vb(B, hl(a), hl(b)) == 1 else 0
def TT(B: Nat, a: Nat, b: Nat, c: Nat, d: Nat) -> Real:
    return sum(cg(B, M, a, b) * cg(B, M, c, d) for M in range(nM(B))) if vb(B, hl(a), hl(b)) == 1 and vb(B, hl(c), hl(d)) == 1 else 0
def uu(k: Nat, B: Nat, r: Nat, a: Nat, b: Nat) -> Real:
    return ud(ro(k, B) + jx(B, a, b) * rk(k, B) + r)
def udot(n: Nat, x: Nat, y: Nat) -> Real:
    return sum(ud(x + r) * ud(y + r) for r in range(n))
@table(3, 25, 866, 866)
def ZT(k: Nat, B: Nat, i: Nat, j: Nat) -> Real:
    return udot(rk(k, B), ro(k, B) + i * rk(k, B), ro(k, B) + j * rk(k, B)) if j <= i and i < jn(B) else 0
def ZZ(k: Nat, B: Nat, a: Nat, b: Nat, c: Nat, d: Nat) -> Real:
    return ZT(k, B, max(jx(B, a, b), jx(B, c, d)), min(jx(B, a, b), jx(B, c, d))) if max(jx(B, a, b), jx(B, c, d)) < jn(B) else udot(rk(k, B), ro(k, B) + jx(B, a, b) * rk(k, B), ro(k, B) + jx(B, c, d) * rk(k, B))
def tt(t: Nat, B: Nat, p: Nat, q: Nat, r: Nat, s: Nat) -> Real:
    return TT(B, p, r, s, q) if t == 0 else TT(B, q, s, r, p) if t == 1 else TT(B, p, s, r, q) if t == 2 else TT(B, q, r, s, p) if t == 3 else TT(B, p, q, r, s) if t <= 5 else TT(B, q, p, s, r) if t == 6 else TT(B, q, p, r, s) if t == 7 else TT(B, p, q, s, r)
def zt(t: Nat, B: Nat, p: Nat, q: Nat, r: Nat, s: Nat) -> Real:
    return ZZ(0, B, p, r, s, q) - ZZ(1, B, p, r, s, q) / 2 if t == 0 else ZZ(0, B, q, s, r, p) - ZZ(1, B, q, s, r, p) / 2 if t == 1 else -ZZ(1, B, p, s, r, q) if t == 2 else -ZZ(1, B, q, r, s, p) if t == 3 else 2 * ZZ(2, B, p, q, r, s) if t == 4 else ZZ(0, B, p, q, r, s) + 1.5 * ZZ(1, B, p, q, r, s) - 2 * ZZ(2, B, p, q, r, s) if t == 5 else -2 * ZZ(2, B, q, p, s, r) if t == 6 else ZZ(2, B, q, p, r, s) if t == 7 else ZZ(2, B, p, q, s, r)
def vt(t: Nat, B: Nat, p: Nat, q: Nat, r: Nat, s: Nat) -> Nat:
    return vb(B, p, r) * vb(B, q, s) if t < 2 else vb(B, p, s) * vb(B, q, r) if t < 4 else vb(B, p, q) * vb(B, r, s)
@table(7, 7, 7, 7, 5, 26, 26)
def rco(p: Nat, q: Nat, r: Nat, s: Nat, t: Nat, B: Nat, K: Nat) -> Real:
    return sum(cg(K, 0, p * p + a, q * q + b) * sum(cg(K, 0, r * r + c, s * s + d) * tt(t, B, p * p + a, q * q + b, r * r + c, s * s + d) if cgz(K // 2, 0, r * r + c, s * s + d) == 1 else 0 for c in range(2 * r + 1) for d in range(2 * s + 1)) if cgz(K // 2, 0, p * p + a, q * q + b) == 1 else 0 for a in range(2 * p + 1) for b in range(2 * q + 1)) if vt(t, B, p, q, r, s) * vb(K, p, q) * vb(K, r, s) == 1 else 0
def rerr(p: Nat, q: Nat, r: Nat, s: Nat) -> Real:
    @table(26)
    def tk(K: Nat) -> Real:
        return TT(K, p, q, r, s)
    return sum(abs(tt(t, B, p, q, r, s) - (sum(rco(hl(p), hl(q), hl(r), hl(s), t, B, K) * tk(K) for K in range(26)) if vt(t, B, hl(p), hl(q), hl(r), hl(s)) == 1 else 0)) for t in range(5) for B in range(26))
def Zf(K: Nat, p: Nat, q: Nat, r: Nat, s: Nat) -> Real:
    return sum(zt(t, B, p, q, r, s) * rco(p // 11, q // 11, r // 11, s // 11, t, B, K) if vt(t, B, p // 11, q // 11, r // 11, s // 11) == 1 else 0 for t in range(5) for B in range(26))
def sh(p: Nat) -> Nat:
    return 11 * hl(p // 11) + p % 11
def AK(k: Nat, p: Nat, q: Nat, r: Nat, s: Nat) -> Real:
    return sum(ZZ(k, B, sh(p), sh(q), sh(r), sh(s)) * TT(B, p // 11, q // 11, r // 11, s // 11) for B in range(26))
@table(77, 77, 7, 4, 26)
def zs(a: Nat, c: Nat, l: Nat, t: Nat, B: Nat) -> Real:
    return sum(zt(t + 5, B, a, 11 * l + j, c, 11 * l + j) for j in range(npr(l)))
@table(49, 49, 49, 4, 26)
def ts(a: Nat, c: Nat, b: Nat, t: Nat, B: Nat) -> Real:
    return tt(t + 5, B, a, b, c, b)
def hO(p: Nat, q: Nat) -> Real:
    return hd1(hl(p // 11), p % 11, q % 11) if p // 11 == q // 11 else 0
def oL(p: Nat, q: Nat) -> Real:
    return sum(zd(B, r) * (uu(0, B, r, sh(p), sh(q)) * cg(B, M, p // 11, q // 11)) for B in range(1) for M in range(nM(B)) for r in range(rk(0, B)))
def oT(p: Nat, q: Nat) -> Real:
    return sum(zs(sh(p), sh(q), hl(b), t, B) * ts(p // 11, q // 11, b, t, B) for b in range(49) for t in range(4) for B in range(26))
def oc(p: Nat) -> Nat:
    return 1 if p % 11 < npr(hl(p // 11)) else 0
@table(539, 539)
def oR(p: Nat, q: Nat) -> Real:
    return (hO(p, q) - oT(p, q) - 2 * oL(p, q) if oc(q) == 1 else 0) if oc(p) == 1 else 0
def lH(p: Nat, q: Nat) -> Real:
    return sum(lh(p, r) * lh(q, r) for r in range(539))
def eatom() -> Real:
    return -2 * sum(lH(p, p) for p in range(539)) - sum(zd(B, r) ** 2 for B in range(26) for M in range(nM(B)) for r in range(rk(0, B))) - sum(4 * AK(2, 11 * a + i, 11 * b + j, 11 * a + i, 11 * b + j) - 2 * AK(2, 11 * a + i, 11 * b + j, 11 * b + j, 11 * a + i) for a in range(49) for i in range(npr(hl(a))) for b in range(49) for j in range(npr(hl(b)))) - 0.00001
assert all(rerr(p, q, r, s) <= 0.00000000000000000000000001 for p in range(49) for q in range(49) for r in range(49) for s in range(49))
assert all(rk(k, B) <= 1000 and all(abs(uu(k, B, r, a, b)) <= 100 for a in range(77) for b in range(77) for r in range(rk(k, B))) for k in range(3) for B in range(26))
assert psd(539, lambda p, q: oR(p, q) + lH(p, q))

def angH(k: Nat, p: Nat, q: Nat, r: Nat, s: Nat, B: Nat) -> Real:
    return sum(cg(B, 0, p * p + a, q * q + b) * sum(cg(B, 0, r * r + c, s * s + d) * angU(k, p * p + a, r * r + c, q * q + b, s * s + d) if cgz(B // 2, 0, r * r + c, s * s + d) == 1 else 0 for c in range(2 * r + 1) for d in range(2 * s + 1)) if cgz(B // 2, 0, p * p + a, q * q + b) == 1 else 0 for a in range(2 * p + 1) for b in range(2 * q + 1))
@table(7, 7, 7, 7, 26, 13)
def aco(p: Nat, q: Nat, r: Nat, s: Nat, B: Nat, k: Nat) -> Real:
    return angH(k, p, q, r, s, B) if vb(B, p, q) * vb(B, r, s) * kok(k, q + s) == 1 else 0
def aerr(k: Nat, p: Nat, q: Nat, r: Nat, s: Nat) -> Real:
    @table(2 * p + 1, 2 * q + 1, 2 * r + 1, 2 * s + 1)
    def au(a: Nat, b: Nat, c: Nat, d: Nat) -> Real:
        return angU(k, p * p + a, r * r + c, q * q + b, s * s + d)
    def row(C: Nat, N: Nat) -> Real:
        @table(2 * p + 1, 2 * q + 1)
        def ah(a: Nat, b: Nat) -> Real:
            return sum(cg(C, N, r * r + c, s * s + d) * au(a, b, c, d) for c in range(2 * r + 1) for d in range(2 * s + 1))
        return sum(sum(abs(sum(cg(B, M, p * p + a, q * q + b) * ah(a, b) for a in range(2 * p + 1) for b in range(2 * q + 1)) - (aco(p, q, r, s, B, k) if B == C and M == N else 0)) for M in range(nM(B))) if vb(B, p, q) == 1 else 0 for B in range(26))
    return sum(sum(row(C, N) for N in range(nM(C))) if vb(C, r, s) == 1 else 0 for C in range(26))
@table(7, 7, 7, 7, 13)
def aet(p: Nat, q: Nat, r: Nat, s: Nat, k: Nat) -> Real:
    return aerr(k, p, q, r, s) if kok(k, q + s) == 1 else 0
def Fr(B: Nat, i: Nat, j: Nat) -> Real:
    return sum(aco(ja(B, i) // 11, jb(B, i) // 11, ja(B, j) // 11, jb(B, j) // 11, B, k) * l_R(k, ja(B, i), ja(B, j), jb(B, i), jb(B, j)) for k in range(13))
def Fm(B: Nat, i: Nat, j: Nat) -> Real:
    return Fr(B, i, j) + (0.000001 if i == j else 0)
def Zm(B: Nat, i: Nat, j: Nat) -> Real:
    return Zf(B, ja(B, i), jb(B, i), ja(B, j), jb(B, j))
assert all(aet(p, q, r, s, k) <= 0.0000000000000000001 for p in range(7) for q in range(7) for r in range(7) for s in range(7) for k in range(13))
assert all(l_pid(a, c) < 1326 for a in range(77) for c in range(77))
assert all(abs(l_R2(q, h, p)) <= 1000000 for q in range(1326) for h in range(7) for p in range(1326))
assert all(jn(B) <= 1100 and all(ja(B, j) // 11 < 7 and ja(B, j) % 11 < npr(ja(B, j) // 11) and jb(B, j) // 11 < 7 and jb(B, j) % 11 < npr(jb(B, j) // 11) and vb(B, ja(B, j) // 11, jb(B, j) // 11) == 1 and jx(B, ja(B, j), jb(B, j)) == j for j in range(jn(B))) for B in range(26))
assert all(npr(a // 11) <= a % 11 or npr(b // 11) <= b % 11 or vb(B, a // 11, b // 11) != 1 or (jx(B, a, b) < jn(B) and ja(B, jx(B, a, b)) == a and jb(B, jx(B, a, b)) == b) for B in range(26) for a in range(77) for b in range(77))
def fo(B: Nat) -> Nat: ...
def fB(x: Nat) -> Nat: ...
def fi(x: Nat) -> Nat: ...
assert all(fB(fo(B) + i) == B and fi(fo(B) + i) == i for B in range(26) for i in range(jn(B)))
@table(fo(26), 866)
def tF(x: Nat, j: Nat) -> Real:
    return Fm(fB(x), j, fi(x)) if j < jn(fB(x)) else 0
@table(fo(26), 866)
def tZ(x: Nat, j: Nat) -> Real:
    return Zm(fB(x), fi(x), j) if j < jn(fB(x)) else 0
def dotZF(n: Nat, x: Nat, y: Nat) -> Real:
    return sum(tZ(x, l) * tF(y, l) for l in range(n))
@table(fo(26), 866)
def tP(x: Nat, k: Nat) -> Real:
    return dotZF(jn(fB(x)), fo(fB(x)) + k, x) if k < jn(fB(x)) else 0
def dotFP(n: Nat, x: Nat, y: Nat) -> Real:
    return sum(tF(x, l) * tP(y, l) for l in range(n))
assert all(psd(jn(B), lambda i, j: tF(fo(B) + j, i) - (0.000001 if i == j else 0)) and psd(jn(B), lambda i, j: tF(fo(B) + j, i) - dotFP(jn(B), fo(B) + i, fo(B) + j)) for B in range(26))

def fmesh(i: Nat) -> Real:
    return 5.9 * (real(i) / 2000000) ** 2
def flo(s: Real, d: Real) -> Real:
    @table(l_J())
    def ee(j: Nat) -> Real:
        return l_fc(j) * exp(-l_fa(j) * s)
    return sum(ee(j) for j in range(l_J())) - d * max(0, sum(ee(j) * l_fa(j) for j in range(l_J()))) - sum(abs(ee(j)) * (l_fa(j) * d) ** 2 for j in range(l_J()))
def pmesh(i: Nat) -> Real:
    return 0 if i == 3000 else 5.9 + 0.02 * i
def pcell(r: Real, R: Real, k: Nat) -> Real:
    return sum(qm_below_gaussian(l_fc(j + 1), l_fa(j + 1) - l_fa(0), 4, r, R, k) for j in range(l_J() - 1))
def lS(p: Nat, q: Nat) -> Real:
    return sum(l_c(sh(p), i) * l_c(sh(q), j) * (gi(2 * hl(p // 11) + 2, l_e(sh(p) // 11, i) + l_e(sh(q) // 11, j)) / 2) for i in range(npr(sh(p) // 11)) for j in range(npr(sh(q) // 11))) if p // 11 == q // 11 else 0
assert all(l_fa(0) <= l_fa(j) and -1 <= l_fa(j) for j in range(l_J()))
assert all(fmesh(i + 1) ** 2 - fmesh(i) ** 2 <= 1 and 1 <= flo(fmesh(i) ** 2, fmesh(i + 1) ** 2 - fmesh(i) ** 2) * ((1 - erf(0.54 * fmesh(i + 1))) / fmesh(i + 1)) for i in range(2000000))
assert 0 < l_J() and all(-l_fc(0) <= pcell(pmesh(i), pmesh(i + 1), 0) + sum(min(0, pcell(pmesh(i), pmesh(i + 1), k + 1)) for k in range(4)) for i in range(3000))
assert psd(539, lambda p, q: (real(1) if p == q else real(0)) - (lS(p, q) if oc(p) == 1 and oc(q) == 1 else 0))

def u_e(l: Nat, i: Nat) -> Real: ...
def u_d(l: Nat, p: Nat, i: Nat) -> Real: ...
def u_n(l: Nat) -> Nat: ...
@table(5, 8, 20)
def uD(l: Nat, p: Nat, i: Nat) -> Real:
    return u_d(l, p, i) - (sum(u_d(l, p, j) * exp(-u_e(l, j) * 2.95 ** 2) for j in range(upr(l))) / exp(-u_e(l, 0) * 2.95 ** 2) if i == 0 else 0)
def bi(n: Nat, p: Real) -> Real:
    return 2.95 * boys(0, p * 2.95 ** 2) if n == 0 else (1 - exp(-p * 2.95 ** 2)) / (2 * p) if n == 1 else (real(n - 1) * bi(n - 2, p) - 2.95 ** (n - 1) * exp(-p * 2.95 ** 2)) / (2 * p)
@table(5, 8, 8)
def uS(l: Nat, p: Nat, q: Nat) -> Real:
    return sum(uD(l, p, i) * uD(l, q, j) * bi(2 * l + 2, u_e(l, i) + u_e(l, j)) for i in range(upr(l)) for j in range(upr(l)))
@table(5, 8, 8)
def uW(l: Nat, i: Nat, j: Nat) -> Real:
    return uS(l, j, i) - sum(uW(l, k, j) * uW(l, k, i) / uW(l, k, k) for k in range(i))
@table(5, 8, 8)
def uU(l: Nat, i: Nat, p: Nat) -> Real:
    return ((real(1) if i == p else real(0)) - sum(uW(l, k, i) / sqrt(uW(l, k, k)) * uU(l, k, p) for k in range(i))) / sqrt(uW(l, i, i))
@table(100, 20)
def u_c(s: Nat, i: Nat) -> Real:
    return sum(uU(s // 20, s % 20, p) * uD(s // 20, p, i) for p in range(u_n(s // 20))) if s % 20 < u_n(s // 20) else 0
assert all(u_n(l) <= upr(l) and all(0 < u_e(l, i) for i in range(upr(l))) and all(0 < uW(l, i, i) for i in range(u_n(l))) for l in range(5))

def u_fa(j: Nat) -> Real: ...
def u_fc(j: Nat) -> Real: ...
def u_J() -> Nat: ...
def u_pid(a: Nat, c: Nat) -> Nat: ...
def u_pa(p: Nat) -> Nat: ...
def u_pb(p: Nat) -> Nat: ...
assert all((u_pa(u_pid(20 * l + i, 20 * k + j)) == 20 * l + i and u_pb(u_pid(20 * l + i, 20 * k + j)) == 20 * k + j) or (u_pb(u_pid(20 * l + i, 20 * k + j)) == 20 * l + i and u_pa(u_pid(20 * l + i, 20 * k + j)) == 20 * k + j) for l in range(7) for i in range(upr(l)) for k in range(7) for j in range(upr(k)))
assert all(0 < u_e(l, i) and all(0 < u_e(l, i) + u_fa(j) for j in range(u_J())) for l in range(7) for i in range(upr(l)))
def u_pl(p: Nat) -> Nat:
    return u_pa(p) // 20 + u_pb(p) // 20
@table(1326)
def u_pe(p: Nat) -> Real:
    return u_e(u_pa(p) // 20, u_pa(p) % 20) + u_e(u_pb(p) // 20, u_pb(p) % 20)
@table(1326, 7, 1326)
def u_R0(q: Nat, h: Nat, p: Nat) -> Real:
    return sum(u_fc(j) * rad1(u_fa(j), u_pe(p), u_pe(q), u_pl(p), u_pl(q), 2 * h + u_pl(q) % 2) for j in range(u_J())) if 2 * h <= u_pl(q) else 0
@table(300, 7, 1326)
def u_R1(q: Nat, h: Nat, p: Nat) -> Real:
    return sum(u_c(u_pa(q), i) * sum(u_c(u_pb(q), j) * u_R0(u_pid(20 * (u_pa(q) // 20) + i, 20 * (u_pb(q) // 20) + j), h, p) for j in range(upr(u_pb(q) // 20))) for i in range(upr(u_pa(q) // 20))) if 2 * h <= u_pl(q) else 0
@table(300, 7, 300)
def u_R2(q: Nat, h: Nat, p: Nat) -> Real:
    return sum(u_c(u_pa(p), i) * sum(u_c(u_pb(p), j) * u_R1(q, h, u_pid(20 * (u_pa(p) // 20) + i, 20 * (u_pb(p) // 20) + j)) for j in range(upr(u_pb(p) // 20))) for i in range(upr(u_pa(p) // 20))) if 2 * h <= u_pl(q) else 0
def u_R(k: Nat, a: Nat, c: Nat, b: Nat, d: Nat) -> Real:
    return u_R2(u_pid(b, d), k // 2, u_pid(a, c))

def dM() -> Nat: ...
def dN() -> Nat: ...
def bt(I: Nat, p: Nat) -> Nat: ...
def dc(I: Nat) -> Real: ...
def dph(I: Nat, p: Nat, r: Nat) -> Nat:
    return sum(1 if bt(I, x) == 1 and x != p and x < r else 0 for x in range(dM()))
def dif(I: Nat, p: Nat, r: Nat, J: Nat, q: Nat, s: Nat) -> Nat:
    return sum((0 if bt(J, x) == 1 and x != q and x != s else 1) if bt(I, x) == 1 and x != p and x != r else (1 if bt(J, x) == 1 and x != q and x != s else 0) for x in range(dM()))
def nout(I: Nat, J: Nat) -> Nat:
    return sum(1 if bt(I, x) == 1 and bt(J, x) != 1 else 0 for x in range(dM()))
def nb1(J: Nat, p: Nat) -> Nat:
    return 0 if bt(J, p) == 1 else 1
assert all(sum(1 if bt(I, x) == 1 and x % 2 == k else 0 for x in range(dM())) == 5 for I in range(dN()) for k in range(2))

def os(p: Nat) -> Nat: ...
def oa(p: Nat) -> Nat: ...
@table(dM(), dM())
def uh(p: Nat, q: Nat) -> Real:
    return sum(u_c(os(p), i) * u_c(os(q), j) * ((2 * real(hl(oa(p))) + 3) * u_e(os(q) // 20, j) * bi(2 * hl(oa(p)) + 2, u_e(os(p) // 20, i) + u_e(os(q) // 20, j)) - 2 * u_e(os(q) // 20, j) ** 2 * bi(2 * hl(oa(p)) + 4, u_e(os(p) // 20, i) + u_e(os(q) // 20, j)) - 9.99999 * bi(2 * hl(oa(p)) + 1, u_e(os(p) // 20, i) + u_e(os(q) // 20, j))) for j in range(upr(os(q) // 20)) for i in range(upr(os(p) // 20))) if oa(p) == oa(q) else 0
@table(25, 25, 25, 25, 13)
def uang(a: Nat, c: Nat, b: Nat, d: Nat, n: Nat) -> Real:
    return angU(n, a, c, b, d)
def ug(p: Nat, q: Nat, r: Nat, s: Nat) -> Real:
    return sum(uang(oa(p), oa(q), oa(r), oa(s), n) * u_R(n, os(p), os(q), os(r), os(s)) for n in range(13))
def uel(I: Nat, J: Nat, n: Nat) -> Real:
    return sum(sum(uh(p, q) * (-1) ** (dph(I, p, p) + dph(J, q, q)) if bt(J, q) == 1 and p % 2 == q % 2 and dif(I, p, dM(), J, q, dM()) == 0 else 0 for q in range(dM())) + sum(sum(sum(ug(p, q, r, s) * (-1) ** (dph(I, p, p) + dph(J, q, q) + dph(I, p, r) + dph(J, q, s)) / 2 if bt(J, s) == 1 and s != q and r % 2 == s % 2 and (bt(I, s) != 1 or s == p or s == r) and dif(I, p, r, J, q, s) == 0 else 0 for s in range(dM())) if bt(J, q) == 1 and p % 2 == q % 2 and (bt(I, q) != 1 or q == p or q == r) else 0 for q in range(dM())) if bt(I, r) == 1 and r != p and n <= nb1(J, p) + nb1(J, r) else 0 for r in range(dM())) if bt(I, p) == 1 and n <= nb1(J, p) + 1 else 0 for p in range(dM())) if n <= 2 else 0
@table(1)
def unorm(z: Nat) -> Real:
    return sum(dc(I) * (real(1) if dif(I, dM(), dM(), J, dM(), dM()) == 0 else real(0)) * dc(J) for I in range(dN()) for J in range(dN()))
def uen() -> Real:
    return sum(dc(I) * uel(I, J, nout(I, J)) * dc(J) for I in range(dN()) for J in range(dN()))
def umesh(i: Nat) -> Real:
    return 0 if i == 0 or i == 40000 else 0.000000001 * 1.001 ** i
def ucell(r: Real, R: Real, k: Nat) -> Real:
    return qm_below_poles(0.00000001, -1, 4, r, R, k) + sum(qm_below_gaussian(u_fc(j + 1), u_fa(j + 1), 4, r, R, k) for j in range(u_J() - 1))
assert all(oa(p) < 49 and os(p) // 20 == hl(oa(p)) and hl(oa(p)) < 5 and os(p) % 20 < u_n(hl(oa(p))) for p in range(dM()))
assert all(p % 2 != q % 2 or p == q or os(p) != os(q) or oa(p) != oa(q) for p in range(dM()) for q in range(dM()))
assert 0 < u_J() and u_fa(0) == 0 and all(0 <= u_fa(j) and 0 <= u_fc(j) for j in range(u_J()))
assert all(-u_fc(0) <= ucell(umesh(i), umesh(i + 1), 0) + sum(min(0, ucell(umesh(i), umesh(i + 1), k + 1)) for k in range(4)) for i in range(40000))
assert 0 < unorm(0)

assert -1687.36441 <= show(ebase() + 13 * show(eatom()))
assert show(uen() / unorm(0) / 0.999999 * 13) < -1673.8028
```

The certificate's arrays, by value or by size: cgh: 13 × 25 × 49 × 49; cgl: 13 × 25 × 49 × 49; cgz: 13 × 25 × 49 × 49; sq_ = [-5.012661530989934, 18.041710378839973, -22.369832438295326, 32.158553659105046, -12.817770068659758]; sv = [1.7156776406035663, 2.0146776406035665, 2.4146776406035664, 3.0146776406035665, 3.914677640603567]; l_e: 7 × 11; l_c: 77 × 11; rn = [1499999, 899999, 99999, 99999, 99999, 99999, 99999]; rnode: 7 × 3; rlam: 7 × 3; hd1: 7 × 11 × 11; l_fa: 21; l_fc: 21; l_J = 21; u_e: 7 × 20; u_d: 5 × 8 × 20; u_n = [7, 6, 4, 3, 2]; u_fa: 30; u_fc: 30; u_J = 30; dM = 168; dN = 10000; bt: 10000 × 168; dc: 10000; os: 168; oa: 168; l_pid: 77 × 77; l_pa: 1326; l_pb: 1326; u_pid: 140 × 140; u_pa: 1326; u_pb: 1326; vb: 26 × 7 × 7; rk: 3 × 26; ro: 3 × 26; jn: 26; jx: 26 × 77 × 77; ja: 26 × 866; jb: 26 × 866; ud: 1883018; zd0: 134; lh: 539 × 539; fo: 27; fB: 9213; fi: 9213.

The calls to `show` printed:

```text
[-97.59796145878558245322779 +/- 1.76e-24]
[-1687.364409632935923627398 +/- 1.74e-22]
[-1673.802803034547858078345 +/- 1.35e-22]
```

## Proof

Comments that start with `-->` or `/->` are Lean's own output: what is new in the first goal and its hypotheses before the next tactic, apart from very long entries. In them, … is a subterm that hasn't changed since that goal or hypothesis was last shown.

```lean
-- Left out here: 1293 repetitive declarations (Config, unit, unitOf, …, trial_internal).
section
noncomputable section
open QM Numerics Finset
def hm (a : ℕ) : ℤ := (a:ℤ) - hl a * (hl a + 1)
def HH (a : ℕ) : Space → ℝ := solidHarmonic (hl a) (hm a)
lemma hm_mem : ∀ a < 49, hm a ∈ Icc (-(hl a):ℤ) (hl a) := by decide +kernel
lemma hl_lt : ∀ a < 49, hl a < 7 := by decide +kernel
lemma hm_inj : ∀ a < 49, ∀ b < 49, (hl a = hl b ∧ hm a = hm b) ↔ a = b := by decide +kernel
lemma hm_abs : ∀ a < 49, (a - hl a * (hl a + 1)) + (hl a * (hl a + 1) - a) = (hm a).natAbs := by decide +kernel
lemma hex_sum : ∀ a < 49, ∀ t < hnt a, hex a t 0 + hex a t 1 + hex a t 2 = hl a := by decide +kernel
@[fun_prop] lemma HH_t (a) : Tempered (HH a) := by unfold HH; /-> ⊢ Tempered (solidHarmonic (hl a) (hm a)) -/ fun_prop
@[fun_prop] lemma HH_s (a) : ContDiff ℝ (⊤:ℕ∞) (HH a) := by unfold HH; fun_prop
@[fun_prop] lemma HH_c (a) : Continuous (HH a) := (HH_s a).continuous
lemma nsq (x : Space) : ‖x‖^2 = x 0^2 + x 1^2 + x 2^2 := by
  simp [EuclideanSpace.norm_sq_eq, Fin.sum_univ_three]
def hlist (a : ℕ) := (List.range (hnt a)).map (hcode a)
lemma HH_eq (a) (ha : a < 49) (x : Space) : HH a x = ∑ t ∈ range (hnt a), hco a t * ∏ k : Fin 3, x k ^ hex a t k := by
  simp only [hco, hm_abs a ha, mul_assoc, ← mul_sum, HH, solidHarmonic]
  congr 1
  --> ⊢ √((2 * ↑(hl a) + 1) * ↑(hl a - (hm a).natAbs).factorial / ((if hm a = 0 then 4 else 2) * (Real.pi * ↑(hl a + (hm a).natAbs).factorial))) = hnrm (hl a) (hm a).natAbs
  · simp [hnrm, mul_assoc]
  --> ⊢ legendreFactor (hm a).natAbs (x.ofLp 2) (‖x‖ ^ 2) (hl a - (hm a).natAbs) * ((if 0 ≤ hm a then 1 else -Complex.I) * (↑(x.ofLp 0) + ↑(x.ofLp 1) * Complex.I) ^ (hm a).natAbs).re = ∑ i ∈ range (hnt a), (↑(hcode a i / 1000) - 10000000) / 16 * ∏ x_1, x.ofLp x_1 ^ hex a i ↑x_1
  rw [nsq]; simp only [Fin.prod_univ_three]
  --> ⊢ legendreFactor (hm a).natAbs (x.ofLp 2) (x.ofLp 0 ^ 2 + x.ofLp 1 ^ 2 + x.ofLp 2 ^ 2) (hl a - (hm a).natAbs) * … = ∑ x_1 ∈ range (hnt a), (↑(hcode a x_1 / 1000) - 10000000) / 16 * (x.ofLp 0 ^ hex a x_1 ↑0 * x.ofLp 1 ^ hex a x_1 ↑1 * x.ofLp 2 ^ hex a x_1 ↑2)
  generalize x 0 = u; generalize x 1 = v; generalize x 2 = w
  --> u v w : ℝ
  --> ⊢ legendreFactor (hm a).natAbs w (u ^ 2 + v ^ 2 + w ^ 2) (hl a - (hm a).natAbs) * (… * (↑u + ↑v * Complex.I) ^ (hm a).natAbs).re = ∑ x ∈ range (hnt a), (↑(hcode a x / 1000) - 10000000) / 16 * (u ^ hex a x ↑0 * v ^ hex a x ↑1 * w ^ hex a x ↑2)
  interval_cases a <;>
  · norm_num only [hnt, hl, hm, ↓reduceIte, sum_range_succ, sum_range_zero]
    simp [sum_range_succ, hex, hcode, legendreFactor, prod_range_succ, pow_succ, -mul_eq_mul_left_iff, -mul_eq_mul_right_iff] <;> ring
lemma sum49 (f : ℕ → ℤ → ℝ) : ∑ l ∈ range 7, ∑ m ∈ Icc (-(l:ℕ):ℤ) l, f l m = ∑ a ∈ range 49, f (hl a) (hm a) := by
  rw [sum_sigma', show (range 7).sigma (fun l : ℕ => Icc (-l:ℤ) l) = (range 49).image (fun a => ⟨hl a, hm a⟩) by decide +kernel, sum_image]
  --> ⊢ Set.InjOn (fun a => ⟨hl a, hm a⟩) ↑(range 49)
  intro a ha b hb h
  --> a : ℕ;  ha : a ∈ ↑(range 49);  b : ℕ;  hb : b ∈ ↑(range 49)
  --> h : (fun a => ⟨hl a, hm a⟩) a = (fun a => ⟨hl a, hm a⟩) b  ⊢ a = b
  exact (hm_inj a (by simpa using ha) b (by simpa using hb)).1 (by simpa using h)
lemma HH_th {a} (ha : a < 49) (R : ℝ → ℝ) (x : Space) : R ‖x‖ * HH a x = timesHarmonic (fun r => r^hl a * R r) (hl a) (hm a) x :=
  (timesHarmonic_pow_mul (hm_mem a ha) R x).symm
lemma HH_orth {a b} (ha : a < 49) (hb : b < 49) (R S : ℝ → ℝ) (h : Integrable fun x : Space => (R ‖x‖ * HH a x) * (S ‖x‖ * HH b x)) :
    ∫ x : Space, (R ‖x‖ * HH a x) * (S ‖x‖ * HH b x) = if a = b then ∫ r in Set.Ioi 0, r^(2*hl a+2) * (R r * S r) else 0 := by
  simp only [HH_th ha, HH_th hb] at h ⊢
  --> h : Integrable (fun x => timesHarmonic (fun r => r ^ hl a * R r) (hl a) (hm a) x * timesHarmonic (fun r => r ^ hl b * S r) (hl b) (hm b) x) volume
  --> ⊢ ∫ (x : Space), timesHarmonic (fun r => r ^ hl a * R r) (hl a) (hm a) x * timesHarmonic (fun r => r ^ hl b * S r) (hl b) (hm b) x = …
  rw [integral_timesHarmonic_mul_timesHarmonic (hm_mem a ha) (hm_mem b hb) h]
  --> ⊢ (if hl a = hl b ∧ hm a = hm b then ∫ (r : ℝ) in Set.Ioi 0, r ^ 2 * (r ^ hl a * R r * (r ^ hl b * S r)) else 0) = …
  simp only [hm_inj a ha b hb]
  --> ⊢ (if a = b then … else 0) = …
  split_ifs with e
  --> e : a = b
  --> ⊢ ∫ (r : ℝ) in Set.Ioi 0, r ^ 2 * (r ^ hl a * R r * (r ^ hl b * S r)) = ∫ (r : ℝ) in Set.Ioi 0, r ^ (2 * hl a + 2) * (R r * S r)
  · subst e; congr 1; ext r; /-> hb : a < 49;  h : Integrable (fun x => … * timesHarmonic (fun r => r ^ hl a * S r) (hl a) (hm a) x) volume;  r : ℝ  ⊢ r ^ 2 * (r ^ hl a * R r * (r ^ hl a * S r)) = r ^ (2 * hl a + 2) * (R r * S r) -/ ring
  --> e : ¬a = b  ⊢ 0 = 0
  · rfl
end
end

-- Module Two
section
noncomputable section
open QM Numerics Finset Real
lemma ig (n : ℕ) {p : ℝ} (hp : 0 < p) : Integrable fun x : ℝ => x^n * exp (-p*x^2) := by
  simpa using integrable_rpow_mul_exp_neg_mul_sq hp (s := n) (by linarith [n.cast_nonneg (α := ℝ)])
lemma dgs (n : ℕ) (p x : ℝ) : HasDerivAt (fun x : ℝ => x^n * exp (-p*x^2)) (n * (x^(n-1) * exp (-p*x^2)) - 2*p*(x^(n+1) * exp (-p*x^2))) x :=
  ((hasDerivAt_pow n x).fun_mul ((hasDerivAt_pow 2 x).const_mul (-p)).exp).congr_deriv (by simp; ring)
lemma gm_int (n : ℕ) {p : ℝ} (hp : 0 < p) : ∫ x : ℝ, x^n * exp (-p*x^2) = gm n / √p^(n+1) := by
  have R (n : ℕ) : ∫ x : ℝ, x^(n+1) * exp (-p*x^2) = n * (∫ x : ℝ, x^(n-1) * exp (-p*x^2)) / (2*p) := by
    have := integral_eq_zero_of_hasDerivAt_of_integrable (dgs n p) (((ig _ hp).const_mul _).sub ((ig _ hp).const_mul _)) (ig _ hp)
    --> this : ∫ (x : ℝ), ↑n * (x ^ (n - 1) * rexp (-p * x ^ 2)) - 2 * p * (x ^ (n + 1) * rexp (-p * x ^ 2)) = 0
    rw [integral_sub ((ig _ hp).const_mul _) ((ig _ hp).const_mul _), integral_const_mul, integral_const_mul] at this
    --> this : (↑n * ∫ (a : ℝ), a ^ (n - 1) * rexp (-p * a ^ 2)) - 2 * p * ∫ (a : ℝ), a ^ (n + 1) * rexp (-p * a ^ 2) = 0
    rw [eq_div_iff (by positivity)]; /-> ⊢ (∫ (x : ℝ), x ^ (n + 1) * rexp (-p * x ^ 2)) * (2 * p) = ↑n * ∫ (x : ℝ), x ^ (n - 1) * rexp (-p * x ^ 2) -/ linarith
  induction n using Nat.twoStepInduction with
  --> ⊢ ∫ (x : ℝ), x ^ 0 * rexp (-p * x ^ 2) = gm 0 / √p ^ (0 + 1)
  | zero => rw [gm]; /-> ⊢ … = (if 0 = 0 then √π else if 0 = 1 then 0 else ↑(0 - 1) / 2 * gm (0 - 2)) / √p ^ (0 + 1) -/ simpa [sqrt_div pi_pos.le] using integral_gaussian p
  --> ⊢ ∫ (x : ℝ), x ^ 1 * rexp (-p * x ^ 2) = gm 1 / √p ^ (1 + 1)
  | one => rw [R 0, gm]; /-> ⊢ (↑0 * ∫ (x : ℝ), x ^ (0 - 1) * rexp (-p * x ^ 2)) / (2 * p) = (if 1 = 0 then √π else if 1 = 1 then 0 else ↑(1 - 1) / 2 * gm (1 - 2)) / √p ^ (1 + 1) -/ simp
  --> h : ∫ (x : ℝ), x ^ n * rexp (-p * x ^ 2) = gm n / √p ^ (n + 1)
  --> a✝ : ∫ (x : ℝ), x ^ (n + 1) * rexp (-p * x ^ 2) = gm (n + 1) / √p ^ (n + 1 + 1)
  --> ⊢ ∫ (x : ℝ), x ^ (n + 2) * rexp (-p * x ^ 2) = gm (n + 2) / √p ^ (n + 2 + 1)
  | more n h _ => rw [R, Nat.add_sub_cancel, h, gm.eq_1 (n+2), show √p^(n+2+1) = √p^(n+1) * √p^2 by ring, sq_sqrt hp.le]; simp; /-> ⊢ (↑n + 1) * (gm n / √p ^ (n + 1)) / (2 * p) = (↑n + 1) / 2 * gm n / (√p ^ (n + 1) * p) -/ ring
def k1 (al p q : ℝ) (a b : ℕ) (x y : ℝ) := x^a * y^b * exp (-p*x^2 - q*y^2 - al*(x-y)^2)
def tm1 (al p q : ℝ) (a b k : ℕ) := gm (a+k) * gm2 b k * ((al/(q+al))^k / (√(q+al)^(b-k+1) * √(p+al-al^2/(q+al))^(a+k+1)))
lemma gm2_z {b k} (h : b < k) : gm2 b k = 0 := by simp [gm2, Nat.choose_eq_zero_of_lt h]
def Okk (al p q : ℝ) := 0 < p ∧ 0 < q ∧ 0 < p + 2*al ∧ 0 < q + 2*al
lemma Okk.pos {al p q} (h : Okk al p q) : 0 < q+al ∧ 0 < p+al-al^2/(q+al) := by
  obtain ⟨a,b,c,d⟩ := h
  --> a : 0 < p;  b : 0 < q;  c : 0 < p + 2 * al;  d : 0 < q + 2 * al
  have : 0 < q+al := by linarith
  refine ⟨this, ?_⟩
  --> ⊢ 0 < p + al - al ^ 2 / (q + al)
  rw [sub_pos, div_lt_iff₀ this]; /-> ⊢ al ^ 2 < (p + al) * (q + al) -/ nlinarith [mul_pos a d, mul_pos b c]
lemma k1_int {al p q} (h : Okk al p q) (a b) (hb : b < 13) : ∫ x, ∫ y, k1 al p q a b x y = ∑ k ∈ range 13, tm1 al p q a b k := by
  obtain ⟨h1,h2⟩ := h.pos
  --> h1 : 0 < q + al;  h2 : 0 < p + al - al ^ 2 / (q + al)
  have this (x) : ∫ y, k1 al p q a b x y = ∑ k ∈ range (b+1), (gm2 b k * (al/(q+al))^k / √(q+al)^(b-k+1)) * (x^(a+k) * exp (-(p+al-al^2/(q+al))*x^2)) := by
    rw [← integral_add_left_eq_self _ (al/(q+al)*x)]
    --> ⊢ ∫ (x_1 : ℝ), k1 al p q a b x (al / (q + al) * x + x_1) ∂volume = …
    have this (y) : k1 al p q a b x (al/(q+al)*x+y) = ∑ k ∈ range (b+1), (b.choose k * (al/(q+al))^k * (x^(a+k) * exp (-(p+al-al^2/(q+al))*x^2))) * (y^(b-k) * exp (-(q+al)*y^2)) := by
      rw [k1, show -p*x^2 - q*(al/(q+al)*x+y)^2 - al*(x-(al/(q+al)*x+y))^2 = -(p+al-al^2/(q+al))*x^2 + -(q+al)*y^2 by field_simp; ring, exp_add, add_pow, mul_sum, sum_mul]
      --> ⊢ ∑ i ∈ range (b + 1), x ^ a * ((al / (q + al) * x) ^ i * y ^ (b - i) * ↑(b.choose i)) * (… * rexp (-(q + al) * y ^ 2)) = ∑ k ∈ range (b + 1), ↑(b.choose k) * (al / (q + al)) ^ k * (x ^ (a + k) * rexp (-(p + al - al ^ 2 / (q + al)) * x ^ 2)) * …
      refine sum_congr rfl fun k _ => by rw [mul_pow]; /-> k : ℕ;  x✝ : k ∈ range (b + 1)  ⊢ x ^ a * ((al / (q + al)) ^ k * x ^ k * y ^ (b - k) * ↑(b.choose k)) * … = … -/ ring
    simp only [this]
    --> ⊢ ∫ (x_1 : ℝ), ∑ k ∈ range (b + 1), ↑(b.choose k) * (al / (q + al)) ^ k * … * (x_1 ^ (b - k) * rexp (-(q + al) * x_1 ^ 2)) ∂volume = ∑ k ∈ range (b + 1), gm2 b k * (al / (q + al)) ^ k / √(q + al) ^ (b - k + 1) * (x ^ (a + k) * rexp (-(p + al - al ^ 2 / (q + al)) * x ^ 2))
    rw [integral_finsetSum _ fun k _ => (ig _ h1).const_mul _]
    --> ⊢ ∑ i ∈ range (b + 1), ∫ (a_1 : ℝ), ↑(b.choose i) * (al / (q + al)) ^ i * (x ^ (a + i) * …) * (a_1 ^ (b - i) * rexp (-(q + al) * a_1 ^ 2)) = …
    refine sum_congr rfl fun k _ => by rw [integral_const_mul, gm_int _ h1, gm2]; /-> k : ℕ;  x✝ : k ∈ range (b + 1)  ⊢ ↑(b.choose k) * (al / (q + al)) ^ k * … * (gm (b - k) / √(q + al) ^ (b - k + 1)) = ↑(b.choose k) * gm (b - k) * (al / (q + al)) ^ k / √(q + al) ^ (b - k + 1) * (x ^ (a + k) * rexp (-(p + al - al ^ 2 / (q + al)) * x ^ 2)) -/ ring
  simp only [this]
  --> ⊢ ∫ (x : ℝ), ∑ k ∈ range (b + 1), gm2 b k * (al / (q + al)) ^ k / √(q + al) ^ (b - k + 1) * (x ^ (a + k) * rexp (-(p + al - al ^ 2 / (q + al)) * x ^ 2)) = ∑ k ∈ range 13, tm1 al p q a b k
  rw [integral_finsetSum _ fun k _ => (ig _ h2).const_mul _, ← sum_subset (range_mono (show b+1 ≤ 13 by omega))]
  --> ⊢ ∑ i ∈ range (b + 1), ∫ (a_1 : ℝ), gm2 b i * (al / (q + al)) ^ i / √(q + al) ^ (b - i + 1) * (a_1 ^ (a + i) * rexp (-(p + al - al ^ 2 / (q + al)) * a_1 ^ 2)) = ∑ x ∈ range (b + 1), tm1 al p q a b x
  · refine sum_congr rfl fun k _ => by rw [integral_const_mul, gm_int _ h2, tm1]; /-> k : ℕ;  x✝ : k ∈ range (b + 1)  ⊢ gm2 b k * (al / (q + al)) ^ k / √(q + al) ^ (b - k + 1) * (gm (a + k) / √(p + al - al ^ 2 / (q + al)) ^ (a + k + 1)) = gm (a + k) * gm2 b k * ((al / (q + al)) ^ k / (√(q + al) ^ (b - k + 1) * √(p + al - al ^ 2 / (q + al)) ^ (a + k + 1))) -/ ring
  --> ⊢ ∀ x ∈ range 13, x ∉ range (b + 1) → tm1 al p q a b x = 0
  · intro k _ hk; /-> k : ℕ;  a✝ : k ∈ range 13;  hk : k ∉ range (b + 1)  ⊢ tm1 al p q a b k = 0 -/ simp [tm1, gm2_z (show b < k by simpa using hk)]
lemma int3 (f : Fin 3 → ℝ → ℝ) : ∫ x : Space, ∏ k, f k (x k) = ∏ k, ∫ t, f k t := by
  rw [← integral_fintype_prod_volume_eq_prod, ← (EuclideanSpace.volume_preserving_symm_measurableEquiv_toLp (Fin 3)).integral_comp']; rfl
def GK (al p q : ℝ) (z : Space × Space) := exp (-p*‖z.1‖^2 - q*‖z.2‖^2 - al*‖z.1-z.2‖^2)
lemma GK_r {al p q} (h : Okk al p q) : Rapid (GK al p q) := by
  obtain ⟨a,b,c,d⟩ := h
  --> a : 0 < p;  b : 0 < q;  c : 0 < p + 2 * al;  d : 0 < q + 2 * al
  obtain ⟨e,e0,e1,hp,hq⟩ : ∃ e, 0 ≤ e ∧ 0 ≤ al+e ∧ 0 < p-2*e ∧ 0 < q-2*e := ⟨max 0 (-al), by grind⟩
  have r (p : ℝ) (hp : 0 < p) : Rapid fun x : Space => exp (-p*‖x‖^2) := by fun_prop (disch := positivity)
  refine ((r _ hp).tensor (r _ hq)).mono (by unfold GK; fun_prop) fun z => ?_
  --> z : Space × Space
  --> ⊢ |GK al p q z| ≤ rexp (-(p - 2 * e) * ‖z.1‖ ^ 2) * rexp (-(q - 2 * e) * ‖z.2‖ ^ 2)
  rw [GK, abs_exp, ← exp_add, exp_le_exp]
  --> ⊢ -p * ‖z.1‖ ^ 2 - q * ‖z.2‖ ^ 2 - al * ‖z.1 - z.2‖ ^ 2 ≤ -(p - 2 * e) * ‖z.1‖ ^ 2 + -(q - 2 * e) * ‖z.2‖ ^ 2
  have := congrArg (e * ·) (parallelogram_law_with_norm ℝ z.1 z.2)
  --> this : e * (‖z.1 + z.2‖ ^ 2 + ‖z.1 - z.2‖ ^ 2) = e * (2 * (‖z.1‖ ^ 2 + ‖z.2‖ ^ 2))
  nlinarith [mul_nonneg e0 (sq_nonneg ‖z.1+z.2‖), mul_nonneg e1 (sq_nonneg ‖z.1-z.2‖)]
/-- An integral with its value. -/
def HI {X} [MeasureSpace X] (f : X → ℝ) (v : ℝ) := Integrable f ∧ ∫ x, f x = v
section
variable {X : Type} [MeasureSpace X] {f g : X → ℝ} {u v : ℝ}
lemma HI.mul (h : HI f v) (c : ℝ) : HI (fun x => c * f x) (c*v) := ⟨h.1.const_mul c, by rw [integral_const_mul, h.2]⟩
lemma HI.add (h : HI f v) (k : HI g u) : HI (fun x => f x + g x) (v+u) := ⟨h.1.add k.1, by rw [integral_add h.1 k.1, h.2, k.2]⟩
lemma HI.sub (h : HI f v) (k : HI g u) : HI (fun x => f x - g x) (v-u) := ⟨h.1.sub k.1, by rw [integral_sub h.1 k.1, h.2, k.2]⟩
lemma HI.sum {ι} {s : Finset ι} {f : ι → X → ℝ} {v : ι → ℝ} (h : ∀ i ∈ s, HI (f i) (v i)) : HI (fun x => ∑ i ∈ s, f i x) (∑ i ∈ s, v i) := …  -- left out, as it's much like another proof
lemma HI.rs {n} {f : ℕ → X → ℝ} {v : ℕ → ℝ} (h : ∀ i < n, HI (f i) (v i)) : HI (fun x => ∑ i ∈ range n, f i x) (∑ i ∈ range n, v i) :=
  HI.sum fun i hi => h i (mem_range.1 hi)
lemma HI.cg (h : HI f v) (a : ∀ x, g x = f x) (b : u = v) : HI g u := by rwa [funext a, b]
lemma HI.le (h : HI f v) (k : HI g u) (l : ∀ x, f x ≤ g x) : v ≤ u := h.2 ▸ k.2 ▸ integral_mono h.1 k.1 l
lemma HI.lea (h : HI f v) (k : HI g u) (l : ∀ᵐ x, f x ≤ g x) : v ≤ u := h.2 ▸ k.2 ▸ integral_mono_ae h.1 k.1 l
lemma HI.of (f : X → ℝ) (h : Integrable f := by fun_prop) : HI f (∫ x, f x) := ⟨h, rfl⟩
end
lemma sc {n} {f g : ℕ → ℝ} (h : ∀ i < n, f i = g i) : ∑ i ∈ range n, f i = ∑ i ∈ range n, g i := sum_congr rfl fun i hi => h i (mem_range.1 hi)
lemma sl {n} {f g : ℕ → ℝ} (h : ∀ i < n, f i ≤ g i) : ∑ i ∈ range n, f i ≤ ∑ i ∈ range n, g i := sum_le_sum fun i hi => h i (mem_range.1 hi)
lemma sum_at {ι κ} {s : Finset ι} {t : Finset κ} {f : ι → κ → ℝ} {g : ι → ℝ} (h : ∀ i ∈ s, g i = ∑ k ∈ t, f i k) :
   ∑ i ∈ s, g i = ∑ k ∈ t, ∑ i ∈ s, f i k := (sum_congr rfl h).trans sum_comm
macro "sring" : tactic => `(tactic| ((repeat (refine Finset.sum_congr (by with_reducible rfl) fun _ _ => ?_)); ring1))
lemma trisum (f : ℕ → ℕ → ℕ → ℝ) (h : ∀ i j k, 13 ≤ i+j+k → f i j k = 0) :
    ∑ i ∈ range 13, ∑ j ∈ range 13, ∑ k ∈ range 13, f i j k = ∑ n ∈ range 13, ∑ i ∈ range (n+1), ∑ j ∈ range (n-i+1), f i j (n-i-j) := by
  rw [sum_range_diag_flip 13 fun i m => ∑ j ∈ range (m+1), f i j (m-j)]
  --> ⊢ … = ∑ m ∈ range 13, ∑ k ∈ range (13 - m), ∑ j ∈ range (k + 1), f m j (k - j)
  refine sc fun i _ => ?_
  --> i : ℕ;  x✝ : i < 13
  --> ⊢ ∑ j ∈ range 13, ∑ k ∈ range 13, f i j k = ∑ k ∈ range (13 - i), ∑ j ∈ range (k + 1), f i j (k - j)
  rw [sum_range_diag_flip]
  --> ⊢ ∑ j ∈ range 13, ∑ k ∈ range 13, f i j k = ∑ m ∈ range (13 - i), ∑ k ∈ range (13 - i - m), f i m k
  refine (sum_subset (range_mono (Nat.sub_le 13 i)) fun j _ hj => sum_eq_zero fun k _ => h _ _ _ (by simp at hj; omega)).symm.trans (sc fun j _ => ?_)
  --> j : ℕ;  x✝ : j < 13 - i  ⊢ ∑ x ∈ range 13, f i j x = ∑ k ∈ range (13 - i - j), f i j k
  exact (sum_subset (range_mono (by omega)) fun k _ hk => h _ _ _ (by rw [mem_range] at hk; omega)).symm
lemma sqp {x : ℝ} (h : 0 ≤ x) (n : ℕ) : √(x^n) = √x^n := by
  rw [sqrt_eq_iff_mul_self_eq (by positivity) (by positivity), ← mul_pow, mul_self_sqrt h]
lemma mono2 {al p q} (h : Okk al p q) (a b : ℕ → ℕ) {na nb} (ha : a 0+a 1+a 2 = na) (hb : b 0+b 1+b 2 = nb) (hn : nb < 13) :
    HI (fun z : Space × Space => (∏ k : Fin 3, z.1 k ^ a k) * (∏ k : Fin 3, z.2 k ^ b k) * GK al p q z)
    (∑ n ∈ range 13, ∑ i ∈ range (n+1), ∑ j ∈ range (n-i+1), (gm (a 0+i) * gm (a 1+j) * gm (a 2+(n-i-j))) * (gm2 (b 0) i * gm2 (b 1) j * gm2 (b 2) (n-i-j)) * rad1 al p q na nb n) := by
  have := GK_r h
  --> this : Rapid (GK al p q)
  refine (and_iff_left_of_imp fun I => ?_).2 (by fun_prop)
  --> I : Integrable (fun z => ((∏ k, z.1.ofLp k ^ a ↑k) * ∏ k, z.2.ofLp k ^ b ↑k) * GK al p q z) volume
  --> ⊢ ∫ (x : Space × Space), … x = ∑ n ∈ range 13, …
  rw [Measure.volume_eq_prod, integral_prod _ I]
  --> ⊢ ∫ (x : Space) (y : Space), ((∏ k, (x, y).1.ofLp k ^ a ↑k) * ∏ k, (x, y).2.ofLp k ^ b ↑k) * GK al p q (x, y) = …
  have this (x y : Space) : (∏ k : Fin 3, x k ^ a k) * (∏ k : Fin 3, y k ^ b k) * GK al p q (x,y) = ∏ k : Fin 3, k1 al p q (a k) (b k) (x k) (y k) := by
    simp only [k1, prod_mul_distrib, ← exp_sum, GK, nsq, Fin.sum_univ_three, PiLp.sub_apply]; congr 2; /-> ⊢ -p * (x.ofLp 0 ^ 2 + x.ofLp 1 ^ 2 + x.ofLp 2 ^ 2) - q * (y.ofLp 0 ^ 2 + y.ofLp 1 ^ 2 + y.ofLp 2 ^ 2) - al * ((x.ofLp 0 - y.ofLp 0) ^ 2 + (x.ofLp 1 - y.ofLp 1) ^ 2 + (x.ofLp 2 - y.ofLp 2) ^ 2) = -p * x.ofLp 0 ^ 2 - q * y.ofLp 0 ^ 2 - al * (x.ofLp 0 - y.ofLp 0) ^ 2 + (-p * x.ofLp 1 ^ 2 - q * y.ofLp 1 ^ 2 - al * (x.ofLp 1 - y.ofLp 1) ^ 2) + (-p * x.ofLp 2 ^ 2 - q * y.ofLp 2 ^ 2 - al * (x.ofLp 2 - y.ofLp 2) ^ 2) -/ ring
  simp only [this, int3]
  --> ⊢ ∫ (x : Space), ∏ k, ∫ (t : ℝ), k1 al p q (a ↑k) (b ↑k) (x.ofLp k) t = …
  rw [int3 fun k x => ∫ y, k1 al p q (a k) (b k) x y, Fin.prod_univ_three]
  --> ⊢ ((∫ (t : ℝ) (y : ℝ), k1 al p q (a ↑0) (b ↑0) t y) * ∫ (t : ℝ) (y : ℝ), k1 al p q (a ↑1) (b ↑1) t y) * ∫ (t : ℝ) (y : ℝ), k1 al p q (a ↑2) (b ↑2) t y = …
  simp only [Fin.val_zero, Fin.val_one, Fin.val_two]
  --> ⊢ ((∫ (t : ℝ) (y : ℝ), k1 al p q (a 0) (b 0) t y) * ∫ (t : ℝ) (y : ℝ), k1 al p q (a 1) (b 1) t y) * ∫ (t : ℝ) (y : ℝ), k1 al p q (a 2) (b 2) t y = …
  rw [k1_int h _ _ (by omega), k1_int h _ _ (by omega), k1_int h _ _ (by omega), mul_assoc, sum_mul_sum, sum_mul]
  --> ⊢ ∑ i ∈ range 13, tm1 al p q (a 0) (b 0) i * ∑ i ∈ range 13, ∑ j ∈ range 13, tm1 al p q (a 1) (b 1) i * tm1 al p q (a 2) (b 2) j = …
  simp only [mul_sum]
  --> ⊢ ∑ x ∈ range 13, ∑ x_1 ∈ range 13, ∑ i ∈ range 13, tm1 al p q (a 0) (b 0) x * (tm1 al p q (a 1) (b 1) x_1 * tm1 al p q (a 2) (b 2) i) = …
  rw [trisum]
  --> ⊢ ∑ n ∈ range 13, ∑ i ∈ range (n + 1), ∑ j ∈ range (n - i + 1), tm1 al p q (a 0) (b 0) i * (tm1 al p q (a 1) (b 1) j * tm1 al p q (a 2) (b 2) (n - i - j)) = …
  · refine sc fun n _ => sc fun i _ => sc fun j _ => ?_
    --> n : ℕ;  x✝² : n < 13;  i : ℕ;  x✝¹ : i < n + 1;  j : ℕ;  x✝ : j < n - i + 1
    --> ⊢ tm1 al p q (a 0) (b 0) i * (tm1 al p q (a 1) (b 1) j * tm1 al p q (a 2) (b 2) (n - i - j)) = gm (a 0 + i) * gm (a 1 + j) * gm (a 2 + (n - i - j)) * (gm2 (b 0) i * gm2 (b 1) j * gm2 (b 2) (n - i - j)) * rad1 al p q na nb n
    obtain ⟨k, rfl⟩ : ∃ k, n = i+j+k := ⟨n-i-j, by omega⟩
    --> ⊢ tm1 al p q (a 0) (b 0) i * (tm1 al p q (a 1) (b 1) j * tm1 al p q (a 2) (b 2) (i + j + k - i - j)) = gm (a 0 + i) * gm (a 1 + j) * gm (a 2 + (i + j + k - i - j)) * (gm2 (b 0) i * gm2 (b 1) j * gm2 (b 2) (i + j + k - i - j)) * rad1 al p q na nb (i + j + k)
    rw [show i+j+k-i-j = k by omega]
    --> ⊢ tm1 al p q (a 0) (b 0) i * (tm1 al p q (a 1) (b 1) j * tm1 al p q (a 2) (b 2) k) = gm (a 0 + i) * gm (a 1 + j) * gm (a 2 + k) * (gm2 (b 0) i * gm2 (b 1) j * gm2 (b 2) k) * rad1 al p q na nb (i + j + k)
    by_cases c : b 0 < i ∨ b 1 < j ∨ b 2 < k
    --> c : b 0 < i ∨ b 1 < j ∨ b 2 < k
    · rcases c with c|c|c <;> simp [tm1, gm2_z c]
    --> c : ¬(b 0 < i ∨ b 1 < j ∨ b 2 < k)
    rw [rad1, sqrt_mul (pow_pos h.pos.1 _).le, sqp h.pos.1.le, sqp h.pos.2.le, show nb-(i+j+k) = (b 0-i)+(b 1-j)+(b 2-k) by omega, ← ha]
    --> ⊢ … = … * ((al / (q + al)) ^ (i + j + k) / (√(q + al) ^ (b 0 - i + (b 1 - j) + (b 2 - k) + 3) * √(p + al - al ^ 2 / (q + al)) ^ (a 0 + a 1 + a 2 + (i + j + k) + 3)))
    unfold tm1; generalize al/(q+al) = w; /-> w : ℝ  ⊢ gm (a 0 + i) * gm2 (b 0) i * (w ^ i / (√(q + al) ^ (b 0 - i + 1) * √(p + al - al ^ 2 / (q + al)) ^ (a 0 + i + 1))) * (gm (a 1 + j) * gm2 (b 1) j * (w ^ j / (√(q + al) ^ (b 1 - j + 1) * √(p + al - al ^ 2 / (q + al)) ^ (a 1 + j + 1))) * (gm (a 2 + k) * gm2 (b 2) k * (w ^ k / (√(q + al) ^ (b 2 - k + 1) * √(p + al - al ^ 2 / (q + al)) ^ (a 2 + k + 1))))) = … * (w ^ (i + j + k) / …) -/ ring
  --> ⊢ ∀ (i j k : ℕ), 13 ≤ i + j + k → tm1 al p q (a 0) (b 0) i * (tm1 al p q (a 1) (b 1) j * tm1 al p q (a 2) (b 2) k) = 0
  · intro i j k _
    --> i j k : ℕ;  a✝ : 13 ≤ i + j + k
    obtain c|c|c : b 0 < i ∨ b 1 < j ∨ b 2 < k := by omega
    all_goals simp [tm1, gm2_z c]
lemma prim2 {al p q} (h : Okk al p q) {a c b d} (ha : a < 49) (hc : c < 49) (hb : b < 49) (hd : d < 49) :
    HI (fun z : Space × Space => (HH a z.1 * HH c z.1) * (HH b z.2 * HH d z.2) * GK al p q z)
    (∑ n ∈ range 13, angU n a c b d * rad1 al p q (hl a+hl c) (hl b+hl d) n) := by
  refine (HI.rs fun v hv => HI.rs fun w hw => HI.rs fun t ht => HI.rs fun u hu =>
    (mono2 h (fun k => hex a t k + hex c u k) (fun k => hex b v k + hex d w k) (na := hl a+hl c) (nb := hl b+hl d)
    (by have := hex_sum a ha t ht; have := hex_sum c hc u hu; omega) (by have := hex_sum b hb v hv; have := hex_sum d hd w hw; /-> v : ℕ;  hv : v < hnt b;  w : ℕ;  hw : w < hnt d;  t : ℕ;  ht : t < hnt a;  u : ℕ;  hu : u < hnt c;  this✝ : hex b v 0 + hex b v 1 + hex b v 2 = hl b;  this : hex d w 0 + hex d w 1 + hex d w 2 = hl d  ⊢ hex b v 0 + hex d w 0 + (hex b v 1 + hex d w 1) + (hex b v 2 + hex d w 2) = hl b + hl d -/ omega)
    (by have := hl_lt b hb; have := hl_lt d hd; omega)).mul (hco a t * hco c u * (hco b v * hco d w))).cg (fun z => ?_) ?_
  --> z : Space × Space
  --> ⊢ … = ∑ i ∈ range (hnt b), ∑ i_1 ∈ range (hnt d), ∑ i_2 ∈ range (hnt a), ∑ i_3 ∈ range (hnt c), hco a i_2 * hco c i_3 * (hco b i * hco d i_1) * (((∏ k, z.1.ofLp k ^ (hex a i_2 ↑k + hex c i_3 ↑k)) * ∏ k, z.2.ofLp k ^ (hex b i ↑k + hex d i_1 ↑k)) * GK al p q z)
  · rw [HH_eq a ha, HH_eq b hb, HH_eq c hc, HH_eq d hd, sum_mul_sum, sum_mul_sum]
    --> ⊢ ((∑ i ∈ range (hnt a), ∑ j ∈ range (hnt c), (hco a i * ∏ k, z.1.ofLp k ^ hex a i ↑k) * (hco c j * ∏ k, z.1.ofLp k ^ hex c j ↑k)) * ∑ i ∈ range (hnt b), ∑ j ∈ range (hnt d), (hco b i * ∏ k, z.2.ofLp k ^ hex b i ↑k) * (hco d j * ∏ k, z.2.ofLp k ^ hex d j ↑k)) * GK al p q z = …
    simp only [mul_sum]; simp only [sum_mul, pow_add, prod_mul_distrib]
    exact sc fun _ _ => sc fun _ _ => sc fun _ _ => sc fun _ _ => by ring
  · symm; simp only [mul_sum, angU, sum_mul]
    iterate 3
      refine (sum_at fun _ _ => sum_at fun _ _ => sum_at fun _ _ => sum_comm).trans (sc fun _ _ => ?_)
    --> x✝⁴ : x✝⁵ < 13;  x✝² : x✝³ < x✝⁵ + 1;  x✝ : x✝¹ < x✝⁵ - x✝³ + 1  ⊢ (long)
    rw [angA, angB, if_pos (by omega), if_pos (by omega)]
    simp only [mul_sum]; simp only [sum_mul]; sring
def GS (n : ℕ) (c e : ℕ → ℝ) (r : ℝ) := ∑ i ∈ range n, c i * exp (-e i * r^2)
@[fun_prop] lemma GS_c (n c e) : Continuous (GS n c e) := by unfold GS; fun_prop
end
end

-- Module Pair
section
noncomputable section
open QM Numerics Finset Real
lemma gm_odd (n) (h : n % 2 = 1) : gm n = 0 := by
  induction n using Nat.twoStepInduction with
  --> h : 0 % 2 = 1  ⊢ gm 0 = 0
  | zero => omega
  --> h : 1 % 2 = 1  ⊢ gm 1 = 0
  | one => rw [gm]; /-> ⊢ (if 1 = 0 then √π else if 1 = 1 then 0 else ↑(1 - 1) / 2 * gm (1 - 2)) = 0 -/ simp
  --> k : n % 2 = 1 → gm n = 0;  a✝ : (n + 1) % 2 = 1 → gm (n + 1) = 0;  h : (n + 2) % 2 = 1
  --> ⊢ gm (n + 2) = 0
  | more n k _ => rw [gm]; /-> ⊢ (if n + 2 = 0 then √π else if n + 2 = 1 then 0 else ↑(n + 2 - 1) / 2 * gm (n + 2 - 2)) = 0 -/ simp [k (by omega)]
lemma angU_z {n a c b d} (hb : b < 49) (hd : d < 49) (h : kok n (hl b+hl d) ≠ 1) : angU n a c b d = 0 := by
  refine sum_eq_zero fun i hi => sum_eq_zero fun j hj => mul_eq_zero_of_right _ ?_
  --> i : ℕ;  hi : i ∈ range (n + 1);  j : ℕ;  hj : j ∈ range (n - i + 1)  ⊢ angB b d i j (n - i - j) = 0
  rw [angB]; split_ifs; swap; /-> h✝ : ¬i + j + (n - i - j) < 13  ⊢ 0 = 0 -/ simp
  --> h✝ : i + j + (n - i - j) < 13
  --> ⊢ ∑ t ∈ range (hnt b), ∑ u ∈ range (hnt d), hco b t * hco d u * (gm2 (hex b t 0 + hex d u 0) i * gm2 (hex b t 1 + hex d u 1) j * gm2 (hex b t 2 + hex d u 2) (n - i - j)) = 0
  refine sum_eq_zero fun t ht => sum_eq_zero fun u hu => mul_eq_zero_of_right _ ?_
  --> t : ℕ;  ht : t ∈ range (hnt b);  u : ℕ;  hu : u ∈ range (hnt d)
  --> ⊢ gm2 (hex b t 0 + hex d u 0) i * gm2 (hex b t 1 + hex d u 1) j * gm2 (hex b t 2 + hex d u 2) (n - i - j) = 0
  rw [mem_range] at hi hj ht hu
  --> hi : i < n + 1;  hj : j < n - i + 1;  ht : t < hnt b;  hu : u < hnt d
  have := hex_sum b hb t ht; have := hex_sum d hd u hu
  --> this✝ : hex b t 0 + hex b t 1 + hex b t 2 = hl b;  this : hex d u 0 + hex d u 1 + hex d u 2 = hl d
  have z {b k} (h : gm2 b k ≠ 0) : k ≤ b ∧ (b-k)%2 ≠ 1 := ⟨not_lt.1 (mt gm2_z h), fun o => h (by simp [gm2, gm_odd _ o])⟩
  by_contra k; simp only [mul_eq_zero, not_or] at k
  --> k : (¬gm2 (hex b t 0 + hex d u 0) i = 0 ∧ ¬gm2 (hex b t 1 + hex d u 1) j = 0) ∧ ¬gm2 (hex b t 2 + hex d u 2) (n - i - j) = 0
  --> ⊢ False
  have := z k.1.1; have := z k.1.2; have := z k.2
  --> this✝¹ : i ≤ hex b t 0 + hex d u 0 ∧ (hex b t 0 + hex d u 0 - i) % 2 ≠ 1
  --> this✝ : j ≤ hex b t 1 + hex d u 1 ∧ (hex b t 1 + hex d u 1 - j) % 2 ≠ 1
  --> this : n - i - j ≤ hex b t 2 + hex d u 2 ∧ (hex b t 2 + hex d u 2 - (n - i - j)) % 2 ≠ 1
  exact h (if_pos (by omega))
lemma prim3 {p q} {J} {fc fa : ℕ → ℝ} (h : ∀ j < J, Okk (fa j) p q) {a c b d} (ha : a < 49) (hc : c < 49) (hb : b < 49) (hd : d < 49) :
    HI (fun z : Space × Space => (HH a z.1 * HH c z.1 * exp (-p*‖z.1‖^2)) * (HH b z.2 * HH d z.2 * exp (-q*‖z.2‖^2)) * GS J fc fa ‖z.1-z.2‖)
    (∑ n ∈ range 13, angU n a c b d * ∑ j ∈ range J, fc j * rad1 (fa j) p q (hl a+hl c) (hl b+hl d) n) := by
  refine (HI.rs fun j hj => (prim2 (h j hj) ha hc hb hd).mul (fc j)).cg (fun z => ?_) ?_
  --> z : Space × Space
  --> ⊢ … = ∑ i ∈ range J, fc i * (HH a z.1 * HH c z.1 * (HH b z.2 * HH d z.2) * GK (fa i) p q z)
  · simp only [GS, GK, mul_sum, sub_eq_add_neg, exp_add, neg_mul]; /-> ⊢ ∑ i ∈ range J, HH a z.1 * HH c z.1 * rexp (-(p * ‖z.1‖ ^ 2)) * (HH b z.2 * HH d z.2 * rexp (-(q * ‖z.2‖ ^ 2))) * (fc i * rexp (-(fa i * ‖z.1 + -z.2‖ ^ 2))) = ∑ x ∈ range J, fc x * (… * (rexp (-(p * ‖z.1‖ ^ 2)) * rexp (-(q * ‖z.2‖ ^ 2)) * rexp (-(fa x * ‖z.1 + -z.2‖ ^ 2)))) -/ sring
  --> ⊢ ∑ n ∈ range 13, … = ∑ i ∈ range J, fc i * ∑ n ∈ range 13, angU n a c b d * rad1 (fa i) p q (hl a + hl c) (hl b + hl d) n
  · simp only [mul_sum]; rw [sum_comm]; /-> ⊢ ∑ y ∈ range J, ∑ x ∈ range 13, angU x a c b d * (fc y * rad1 (fa y) p q (hl a + hl c) (hl b + hl d) x) = ∑ x ∈ range J, ∑ i ∈ range 13, fc x * (angU i a c b d * rad1 (fa x) p q (hl a + hl c) (hl b + hl d) i) -/ sring
lemma schur_inv {n} {A Z : ℕ → ℕ → ℝ} {e : ℝ} (he : 0 < e) (h1 : psd n fun i j => A i j - if i = j then e else 0)
    (h2 : psd n fun i j => A i j - ∑ k ∈ range n, A k i * ∑ l ∈ range n, Z k l * A l j) (m : ℕ → ℝ) :
    ∃ c : ℕ → ℝ, quad n Z m ≤ 2 * ∑ i ∈ range n, c i * m i - quad n A c := by
  let M : Matrix (Fin n) (Fin n) ℝ := Matrix.of fun i j => A i j
  have ex (v : Fin n → ℝ) : ∃ c : ℕ → ℝ, ∀ i : Fin n, c i = v i := ⟨fun i => if h : i < n then v ⟨i,h⟩ else 0, by simp⟩
  have qq (c m : ℕ → ℝ) (h : ∀ i < n, ∑ j ∈ range n, A i j * c j = m i) : quad n A c = ∑ i ∈ range n, c i * m i :=
    sc fun i hi => by rw [← h i hi, mul_sum]; /-> c : ℕ → ℝ;  h : ∀ i < n, ∑ j ∈ range n, A i j * c j = m i;  i : ℕ;  hi : i < n  ⊢ ∑ j ∈ range n, c i * A i j * c j = ∑ i_1 ∈ range n, c i * (A i i_1 * c i_1) -/ sring
  have : Function.Injective M.mulVecLin := by
    rw [injective_iff_map_eq_zero]; intro v hv
    --> v : Fin n → ℝ;  hv : M.mulVecLin v = 0  ⊢ v = 0
    obtain ⟨c,hc⟩ := ex v
    --> c : ℕ → ℝ;  hc : ∀ (i : Fin n), c ↑i = v i
    have := quad_le h1 c
    --> this : quad n (fun i j => if i = j then e else 0) c ≤ quad n A c
    rw [qq c 0 fun i hi => by simpa [sum_range, hc, M, Matrix.mulVec, dotProduct] using congrFun hv ⟨i,hi⟩, quad_diagonal] at this
    --> this : ∑ i ∈ range n, e * c i ^ 2 ≤ ∑ i ∈ range n, c i * 0 i
    ext i; rw [← hc]
    --> i : Fin n  ⊢ c ↑i = 0 i
    have k := (single_le_sum (fun i _ => by positivity) (mem_range.2 i.2)).trans this
    --> k : e * c ↑i ^ 2 ≤ ∑ i ∈ range n, c i * 0 i
    simp at k; by_contra z; have z : c i ≠ 0 := z; /-> k : e * c ↑i ^ 2 ≤ 0  ⊢ False -/ exact absurd k (not_le.2 (by positivity))
  obtain ⟨v,hv⟩ := LinearMap.surjective_of_injective this fun i => m i
  --> v : Fin n → ℝ;  hv : M.mulVecLin v = fun i => m ↑i
  obtain ⟨c,hc⟩ := ex v
  --> c : ℕ → ℝ;  hc : ∀ (i : Fin n), c ↑i = v i
  have E : ∀ i < n, ∑ j ∈ range n, A i j * c j = m i := fun i hi => by simpa [sum_range, hc, M, Matrix.mulVec, dotProduct] using congrFun hv ⟨i,hi⟩
  have k := quad_le h2 c
  --> k : quad n (fun i j => ∑ k ∈ range n, A k i * ∑ l ∈ range n, Z k l * A l j) c ≤ quad n A c
  have := qq c m E
  --> this : quad n A c = ∑ i ∈ range n, c i * m i
  have : quad n Z m = quad n (fun i j => ∑ k ∈ range n, A k i * ∑ l ∈ range n, Z k l * A l j) c := by
    refine Eq.trans ?_ ((quad_conj (n := n) (A := Z) (range n) (fun a i => A i a) c).trans ?_)
    --> ⊢ quad n Z m = quad n Z fun i => ∑ a ∈ range n, c a * A i a
    · exact sc fun i hi => sc fun j hj => by simp only [mul_comm (c _), E i hi, E j hj]
    --> ⊢ ∑ a ∈ range n, ∑ b ∈ range n, (c a * ∑ i ∈ range n, ∑ j ∈ range n, A i a * Z i j * A j b) * c b = …
    · simp only [quad, mul_sum, mul_assoc]
  exact ⟨c, by linarith⟩
lemma quad_sq (n) (v c : ℕ → ℝ) : (∑ i ∈ range n, c i * v i)^2 = quad n (fun i j => v i * v j) c := by
  rw [sq, sum_mul_sum, quad]; /-> ⊢ ∑ i ∈ range n, ∑ j ∈ range n, c i * v i * (c j * v j) = ∑ i ∈ range n, ∑ j ∈ range n, c i * (v i * v j) * c j -/ sring
lemma HI.quad {X : Type} [MeasureSpace X] {n} {f : ℕ → ℕ → X → ℝ} {A : ℕ → ℕ → ℝ} (h : ∀ i < n, ∀ j < n, HI (f i j) (A i j)) (c) :
    HI (fun x => quad n (fun i j => f i j x) c) (quad n A c) :=
  HI.rs fun i hi => HI.rs fun j hj => ((h i hi j hj).mul (c i * c j)).cg (fun _ => by ring) (by ring)
end
end

-- Module LI
def LI.Facts : Prop :=
  (∀ «l» : ℕ, «l» < (7 : ℕ) → (∀ «i» : ℕ, «i» < (Numerics.«npr» «l») → (∀ «k» : ℕ, «k» < (7 : ℕ) → (∀ «j» : ℕ, «j» < (Numerics.«npr» «k») → ((((Numerics.«l_pa» (Numerics.«l_pid» (((11 : ℕ) * «l») + «i») (((11 : ℕ) * «k») + «j»))) = (((11 : ℕ) * «l») + «i»)) ∧ ((Numerics.«l_pb» (Numerics.«l_pid» (((11 : ℕ) * «l») + «i») (((11 : ℕ) * «k») + «j»))) = (((11 : ℕ) * «k») + «j»))) ∨ (((Numerics.«l_pb» (Numerics.«l_pid» (((11 : ℕ) * «l») + «i») (((11 : ℕ) * «k») + «j»))) = (((11 : ℕ) * «l») + «i»)) ∧ ((Numerics.«l_pa» (Numerics.«l_pid» (((11 : ℕ) * «l») + «i») (((11 : ℕ) * «k») + «j»))) = (((11 : ℕ) * «k») + «j»)))))))) ∧
  (∀ «l» : ℕ, «l» < (7 : ℕ) → (∀ «i» : ℕ, «i» < (Numerics.«npr» «l») → (((0 : ℝ) < (Numerics.«l_e» «l» «i»)) ∧ (∀ «j» : ℕ, «j» < (Numerics.«l_J») → ((0 : ℝ) < ((Numerics.«l_e» «l» «i») + (Numerics.«l_fa» «j»))))))) ∧
  True
section
noncomputable section
open QM Numerics Finset Real
def l_V (s : ℕ) := s/11 < 7 ∧ s%11 < npr (s/11)
def l_G (s : ℕ) := GS (npr (s/11)) (l_c s) (l_e (s/11))
def l_F := GS l_J l_fc l_fa
lemma l_le : ∀ l < 7, npr l ≤ 11 := by decide
lemma l_dm {l i} (h : l < 7) (hi : i < npr l) : (11*l+i)/11 = l ∧ (11*l+i)%11 = i := by have := l_le l h; /-> this : npr l ≤ 11 -/ omega
lemma l_sym (h : LI.Facts) {a c} (ha : l_V a) (hc : l_V c) : (l_pa (l_pid a c) = a ∧ l_pb (l_pid a c) = c) ∨ (l_pb (l_pid a c) = a ∧ l_pa (l_pid a c) = c) := by
  simpa only [Nat.div_add_mod] using h.1 _ ha.1 _ ha.2 _ hc.1 _ hc.2
lemma l_pr (h : LI.Facts) {l k i j} (hl : l < 7) (hk : k < 7) (hi : i < npr l) (hj : j < npr k) :
    l_pl (l_pid (11*l+i) (11*k+j)) = l+k ∧ l_pe (l_pid (11*l+i) (11*k+j)) = l_e l i + l_e k j := by
  rcases h.1 l hl i hi k hk j hj with e|e <;> simp only [l_pl, l_pe, e.1, e.2, l_dm hl hi, l_dm hk hj, and_self]
  --> e : l_pb (l_pid (11 * l + i) (11 * k + j)) = 11 * l + i ∧ l_pa (l_pid (11 * l + i) (11 * k + j)) = 11 * k + j
  --> ⊢ k + l = l + k ∧ l_e k j + l_e l i = l_e l i + l_e k j
  constructor <;> ring
lemma l_eri0 (h : LI.Facts) {a c b d p q} (ha : a < 49) (hc : c < 49) (hb : b < 49) (hd : d < 49)
    (p1 : l_pa p/11 < 7) (p2 : l_pb p/11 < 7) (q1 : l_pa q/11 < 7) (q2 : l_pb q/11 < 7) (hp : l_pl p = hl a+hl c) (hq : l_pl q = hl b+hl d) :
    HI (fun z : Space × Space => (HH a z.1 * HH c z.1 * HH b z.2 * HH d z.2 * l_F ‖z.1-z.2‖) * (l_G (l_pa p) ‖z.1‖ * l_G (l_pb p) ‖z.1‖ * (l_G (l_pa q) ‖z.2‖ * l_G (l_pb q) ‖z.2‖)))
    (∑ n ∈ range 13, angU n a c b d * l_R2 q (n/2) p) := by
  refine (HI.rs fun i hi => HI.rs fun j hj => HI.rs fun u hu => HI.rs fun v hv =>
    (prim3 (J := l_J) (fc := l_fc) (fa := l_fa) (p := l_e (l_pa p/11) i + l_e (l_pb p/11) j) (q := l_e (l_pa q/11) u + l_e (l_pb q/11) v) (fun t ht => by
      --> i : ℕ;  hi : i < ?m.165;  j : ℕ;  hj : j < ?m.179 i;  u : ℕ;  hu : u < ?m.194 i j;  v : ℕ
      --> hv : v < ?m.209 i j u;  t : ℕ;  ht : t < l_J
      --> ⊢ Okk (l_fa t) (l_e (l_pa p / 11) i + l_e (l_pb p / 11) j) (l_e (l_pa q / 11) u + l_e (l_pb q / 11) v)
      have A := h.2.1 _ p1 i hi; have B := h.2.1 _ p2 j hj; have C := h.2.1 _ q1 u hu; have D := h.2.1 _ q2 v hv
      --> hi : i < npr (l_pa p / 11);  hj : j < npr (l_pb p / 11);  hu : u < npr (l_pa q / 11)
      --> hv : v < npr (l_pb q / 11);  A : 0 < l_e (l_pa p / 11) i ∧ ∀ j < l_J, 0 < l_e (l_pa p / 11) i + l_fa j
      --> B : 0 < l_e (l_pb p / 11) j ∧ ∀ j_1 < l_J, 0 < l_e (l_pb p / 11) j + l_fa j_1
      --> C : 0 < l_e (l_pa q / 11) u ∧ ∀ j < l_J, 0 < l_e (l_pa q / 11) u + l_fa j
      --> D : 0 < l_e (l_pb q / 11) v ∧ ∀ j < l_J, 0 < l_e (l_pb q / 11) v + l_fa j
      refine ⟨?_,?_,?_,?_⟩ <;> linarith [A.1,B.1,C.1,D.1,A.2 t ht,B.2 t ht,C.2 t ht,D.2 t ht]) ha hc hb hd).mul
      (l_c (l_pa p) i * l_c (l_pb p) j * l_c (l_pa q) u * l_c (l_pb q) v)).cg (fun z => ?_) ?_
  --> z : Space × Space  ⊢ (long)
  · rw [l_F]; generalize GS l_J _ _ _ = w
    --> w : ℝ
    --> ⊢ … * w * … = ∑ i ∈ range (npr (l_pa p / 11)), ∑ i_1 ∈ range (npr (l_pb p / 11)), ∑ i_2 ∈ range (npr (l_pa q / 11)), ∑ i_3 ∈ range (npr (l_pb q / 11)), l_c (l_pa p) i * l_c (l_pb p) i_1 * l_c (l_pa q) i_2 * l_c (l_pb q) i_3 * (HH a z.1 * HH c z.1 * rexp (-(l_e (l_pa p / 11) i + l_e (l_pb p / 11) i_1) * ‖z.1‖ ^ 2) * (HH b z.2 * HH d z.2 * rexp (-(l_e (l_pa q / 11) i_2 + l_e (l_pb q / 11) i_3) * ‖z.2‖ ^ 2)) * w)
    simp only [l_G, GS]; rw [sum_mul_sum, sum_mul_sum]; simp only [sum_mul]; simp only [mul_sum, neg_add, add_mul, exp_add]; sring
  · symm; simp only [mul_sum (range 13)]
    refine (sum_at fun _ _ => sum_at fun _ _ => sum_at fun _ _ => sum_comm).trans (sc fun n _ => ?_)
    --> n : ℕ;  x✝ : n < 13  ⊢ (long)
    by_cases k : kok n (hl b+hl d) = 1; swap; /-> k : ¬kok n (hl b + hl d) = 1  ⊢ (long) -/ simp [angU_z hb hd k]
    --> k : kok n (hl b + hl d) = 1  ⊢ (long)
    have k : 2*(n/2) ≤ l_pl q ∧ 2*(n/2)+l_pl q%2 = n := by simp [kok] at k; /-> k : n ≤ hl b + hl d ∧ (hl b + hl d - n) % 2 = 0 -/ omega
    simp only [l_R2, l_R1, k.1, if_true, mul_sum (range (npr _))]
    refine sc fun i hi => sc fun j hj => sc fun u hu => sc fun v hv => ?_
    --> i : ℕ;  hi : i < npr (l_pa p / 11);  j : ℕ;  hj : j < npr (l_pb p / 11);  u : ℕ
    --> hu : u < npr (l_pa q / 11);  v : ℕ;  hv : v < npr (l_pb q / 11)  ⊢ (long)
    simp only [l_R0, l_pr h p1 p2 hi hj, l_pr h q1 q2 hu hv]
    rw [← l_pl, ← l_pl, if_pos k.1, k.2, hp, hq]; ring
def l_O (s a : ℕ) (x : Space) := l_G s ‖x‖ * HH a x
def l_W (s a : ℕ) := l_V s ∧ a < 49 ∧ hl a = s/11
lemma l_eri (h : LI.Facts) {a c b d s t u v} (ha : l_W s a) (hc : l_W t c) (hb : l_W u b) (hd : l_W v d) :
    HI (fun z : Space × Space => l_F ‖z.1-z.2‖ * (l_O s a z.1 * l_O t c z.1 * (l_O u b z.2 * l_O v d z.2)))
    (∑ n ∈ range 13, angU n a c b d * l_R n s t u v) := by
  have A := l_sym h ha.1 hc.1; have B := l_sym h hb.1 hd.1
  --> A : l_pa (l_pid s t) = s ∧ l_pb (l_pid s t) = t ∨ l_pb (l_pid s t) = s ∧ l_pa (l_pid s t) = t
  --> B : l_pa (l_pid u v) = u ∧ l_pb (l_pid u v) = v ∨ l_pb (l_pid u v) = u ∧ l_pa (l_pid u v) = v
  have := ha.1.1; have := hb.1.1; have := hc.1.1; have := hd.1.1
  --> this✝² : s / 11 < 7;  this✝¹ : u / 11 < 7;  this✝ : t / 11 < 7;  this : v / 11 < 7
  refine (l_eri0 h (p := l_pid s t) (q := l_pid u v) ha.2.1 hc.2.1 hb.2.1 hd.2.1 (by omega) (by omega) (by omega) (by omega)
    (by rw [l_pl, ha.2.2, hc.2.2]; omega) (by rw [l_pl, hb.2.2, hd.2.2]; omega)).cg (fun z => ?_) rfl
  --> z : Space × Space
  --> ⊢ … = HH a z.1 * HH c z.1 * HH b z.2 * HH d z.2 * l_F ‖z.1 - z.2‖ * (l_G (l_pa (l_pid s t)) ‖z.1‖ * l_G (l_pb (l_pid s t)) ‖z.1‖ * (l_G (l_pa (l_pid u v)) ‖z.2‖ * l_G (l_pb (l_pid u v)) ‖z.2‖))
  rcases A with A|A <;> rcases B with B|B <;> simp only [A.1,A.2,B.1,B.2,l_O] <;> ring
end
end

-- Module Pot
def Pot.Facts : Prop :=
  (∀ «j» : ℕ, «j» < (5 : ℕ) → ((0 : ℝ) < (Numerics.«sv» «j»))) ∧
  ((∑ «j» ∈ Finset.range (5 : ℕ), ((|(Numerics.«sq_» «j»)|) * (((2 : ℝ) * (Numerics.«smu» «j»)) / (Real.sqrt Real.pi)))) ≤ (90 : ℝ)) ∧
  (∀ «i» : ℕ, «i» < (1220000 : ℕ) → ((0 : ℝ) ≤ (((Numerics.«vlo» (Numerics.«imesh» «i») (Numerics.«imesh» («i» + (1 : ℕ)))) - ((10 : ℝ) / (Numerics.«imesh» «i»))) + ((0.25 : ℝ) * ((1 : ℝ) - (((Numerics.«imesh» («i» + (1 : ℕ))) ^ (2 : ℕ)) / (17.405 : ℝ))))))) ∧
  (∀ «i» : ℕ, «i» < (20000 : ℕ) → ((-(0.000001 : ℝ)) ≤ ((Numerics.«ocell» (Numerics.«omesh» «i») (Numerics.«omesh» («i» + (1 : ℕ))) (0 : ℕ)) + (∑ «k» ∈ Finset.range (3 : ℕ), (min (0 : ℝ) (Numerics.«ocell» (Numerics.«omesh» «i») (Numerics.«omesh» («i» + (1 : ℕ))) («k» + (1 : ℕ)))))))) ∧
  True
section
noncomputable section
open QM Numerics Finset Real
def ctr (a : ℕ) : Space := !₂[nX a 0, nX a 1, nX a 2]
lemma nuc_eq : nuclei = nucleiOf 13 (fun _ => 10) nX := by
  norm_num [nuclei, nucleiOf, List.range_succ, nX, nI]
lemma ctr_d (a b) : ‖ctr a - ctr b‖ = nD a b := by
  rw [← sqrt_sq (norm_nonneg _), nsq]; /-> ⊢ √((ctr a - ctr b).ofLp 0 ^ 2 + (ctr a - ctr b).ofLp 1 ^ 2 + (ctr a - ctr b).ofLp 2 ^ 2) = nD a b -/ simp [nD, ctr, sum_range_succ]
lemma ctr_far {a b} (ha : a < 13) (hb : b < 13) (h : a ≠ b) : 5.90005 ≤ ‖ctr a - ctr b‖ := by
  have : ∀ a < 13, ∀ b < 13, a ≠ b → (2:ℤ) ≤ ∑ k ∈ range 3, ((nI a k:ℤ) - nI b k)^2 := by decide +kernel
  have : (2:ℝ) ≤ ∑ k ∈ range 3, ((nI a k:ℝ) - nI b k)^2 := by exact_mod_cast this a ha b hb h
  rw [ctr_d, nD]; apply le_sqrt_of_sq_le
  --> ⊢ 5.90005 ^ 2 ≤ ∑ k ∈ range 3, (nX a k - nX b k) ^ 2
  simp only [sum_range_succ, sum_range_zero, nX] at this ⊢; /-> this : 2 ≤ 0 + (↑(nI a 0) - ↑(nI b 0)) ^ 2 + (↑(nI a 1) - ↑(nI b 1)) ^ 2 + (↑(nI a 2) - ↑(nI b 2)) ^ 2  ⊢ 5.90005 ^ 2 ≤ 0 + ((↑(nI a 0) - 1) * 4.172 - (↑(nI b 0) - 1) * 4.172) ^ 2 + ((↑(nI a 1) - 1) * 4.172 - (↑(nI b 1) - 1) * 4.172) ^ 2 + ((↑(nI a 2) - 1) * 4.172 - (↑(nI b 2) - 1) * 4.172) ^ 2 -/ linarith
lemma ctr_tri {a b} (ha : a < 13) (hb : b < 13) (h : a ≠ b) (y : Space) : 5.90005 ≤ ‖y-ctr a‖ + ‖y-ctr b‖ :=
  (ctr_far ha hb h).trans (by rw [norm_sub_rev y]; /-> ⊢ ‖ctr a - ctr b‖ ≤ ‖ctr a - y‖ + ‖y - ctr b‖ -/ exact norm_sub_le_norm_sub_add_norm_sub _ _ _)
lemma pot_eq (x : Config 130) : (molecule 130 65 nuclei).potential x = ∑ i, (∑ j ∈ Iio i, 1/‖x i-x j‖ - ∑ a ∈ range 13, 10/‖x i-ctr a‖) + enn := by
  simp only [molecule, coulomb, nuc_eq, sum_nucleiOf, nuclearRepulsion_nucleiOf, enn, nD, ctr]; /-> ⊢ ∑ x_1, (∑ j < x_1, 1 / ‖x x_1 - x j‖ - ∑ x_2 ∈ range 13, 10 / ‖x x_1 - !₂[nX x_2 0, nX x_2 1, nX x_2 2]‖) + ∑ a ∈ range 13, ∑ b ∈ range a, 10 * 10 / √(∑ k ∈ range 3, (nX a k - nX b k) ^ 2) = ∑ i, (∑ j < i, 1 / ‖x i - x j‖ - ∑ a ∈ range 13, 10 / ‖x i - !₂[nX a 0, nX a 1, nX a 2]‖) + ∑ a ∈ range 13, ∑ b ∈ range a, 100 / √(∑ k ∈ range 3, (nX a k - nX b k) ^ 2) -/ norm_num only
def Vs (r : ℝ) := ∑ j ∈ range 5, sq_ j * softCoulomb (smu j) r
@[fun_prop] lemma Vs_c : Continuous Vs := by unfold Vs; /-> ⊢ Continuous fun r => ∑ j ∈ range 5, sq_ j * softCoulomb (smu j) r -/ fun_prop
lemma smu0 (j) : 0 ≤ smu j := by unfold smu; /-> ⊢ 0 ≤ 1 / √(sw + sv j) -/ positivity
lemma soft_anti {m u v : ℝ} (h : 0 ≤ m) (hu : 0 ≤ u) (hv : u ≤ v) : softCoulomb m v ≤ softCoulomb m u :=
  mul_le_mul_of_nonneg_left (intervalIntegral.integral_mono_on h (Continuous.intervalIntegrable (by fun_prop) _ _) (Continuous.intervalIntegrable (by fun_prop) _ _) fun t _ => by simp only [neg_mul]; gcongr) (by positivity)
lemma d17 (x : ℝ) : x/17.405 = x*(200/3481) := by norm_num [div_eq_mul_inv]
lemma vlo_le {u v x} (hu : 0 < u) (h : x ∈ Set.Icc u v) : vlo u v ≤ Vs x := sl fun j _ => by
  --> ⊢ (sq_ j * if 0 ≤ sq_ j then erf (smu j * v) / v else erf (smu j * u) / u) ≤ sq_ j * softCoulomb (smu j) x
  rw [← softCoulomb_eq_erf _ hu.ne', ← softCoulomb_eq_erf _ (hu.trans_le (h.1.trans h.2)).ne']
  --> ⊢ (sq_ j * if 0 ≤ sq_ j then softCoulomb (smu j) v else softCoulomb (smu j) u) ≤ sq_ j * softCoulomb (smu j) x
  split_ifs with k
  --> k : 0 ≤ sq_ j  ⊢ sq_ j * softCoulomb (smu j) v ≤ sq_ j * softCoulomb (smu j) x
  · exact mul_le_mul_of_nonneg_left (soft_anti (smu0 j) (hu.le.trans h.1) h.2) k
  --> k : ¬0 ≤ sq_ j  ⊢ sq_ j * softCoulomb (smu j) u ≤ sq_ j * softCoulomb (smu j) x
  · exact mul_le_mul_of_nonpos_left (soft_anti (smu0 j) hu.le h.1) (by linarith)
lemma Vs_b (h : Pot.Facts) (r) : |Vs r| ≤ 90 := (abs_sum_le_sum_abs _ _).trans (le_trans (sl fun j _ => by
  --> ⊢ |sq_ j * softCoulomb (smu j) r| ≤ |sq_ j| * (2 * smu j / √π)
  rw [abs_mul]; gcongr; exact abs_softCoulomb_le (smu0 j) r) h.2.1)
def bf (r : ℝ) := max 0 (1-r^2/17.405)
lemma Vs_out (h : Pot.Facts) {r} (hr : 2.95 ≤ r) : -0.000001 ≤ Vs r - 10/r + 0.25*bf r := by
  rcases le_total r 4.17 with k|k
  --> k : r ≤ 4.17
  · obtain ⟨i,hi,m⟩ := exists_mesh_cell (x := r) (m := 1220000) imesh (by norm_num) (by constructor <;> norm_num [imesh] <;> linarith)
    --> i : ℕ;  hi : i < 1220000;  m : r ∈ Set.Icc (imesh i) (imesh (i + 1))
    have p : 0 < imesh i := by unfold imesh; /-> ⊢ 0 < 2.95 + 1e-6 * ↑i -/ positivity
    have : 10/r ≤ 10/imesh i := by gcongr; /-> ⊢ imesh i ≤ r -/ exact m.1
    have : r^2 ≤ imesh (i+1)^2 := by gcongr; /-> ⊢ r ≤ imesh (i + 1) -/ exact m.2
    have : _ ≤ bf r := le_max_right _ _
    --> this : 1 - r ^ 2 / 17.405 ≤ bf r
    have := h.2.2.1 i hi; have := vlo_le p m; simp only [d17] at *; /-> this✝¹ : vlo (imesh i) (imesh (i + 1)) ≤ Vs r;  this✝ : 1 - r ^ 2 * (200 / 3481) ≤ bf r;  this : 0 ≤ vlo (imesh i) (imesh (i + 1)) - 10 / imesh i + 0.25 * (1 - imesh (i + 1) ^ 2 * (200 / 3481)) -/ linarith
  --> k : 4.17 ≤ r
  · have o : omesh 0 = 4.17 := by simp [omesh]
    have := ((minorant_power (r₀ := omesh 0) (n := 3) (-10) 1 (by linarith)).add (.sum (J := 5) fun j _ => minorant_soft (sq_ j) (smu j))).le (x := r) h.2.2.2.1 (by norm_num) (by linarith) (by linarith) (by linarith) (.inl (by simp only [omesh, if_true]))
    --> this : -1e-6 ≤ -10 / r ^ 1 + ∑ j ∈ range 5, sq_ j * softCoulomb (smu j) r
    have b : _ ≤ bf r := le_max_left _ _
    --> b : 0 ≤ bf r
    rw [pow_one, neg_div] at this; rw [Vs]; /-> this : -1e-6 ≤ -(10 / r) + ∑ j ∈ range 5, sq_ j * softCoulomb (smu j) r  ⊢ -1e-6 ≤ ∑ j ∈ range 5, sq_ j * softCoulomb (smu j) r - 10 / r + 0.25 * bf r -/ linarith
lemma blich (y : Space) : ∑ a ∈ range 13, bf ‖y-ctr a‖ ≤ 1 := by
  simp only [bf, max_def]; rw [← sum_filter]
  --> ⊢ ∑ a ∈ range 13 with 0 ≤ 1 - ‖y - ctr a‖ ^ 2 / 17.405, (1 - ‖y - ctr a‖ ^ 2 / 17.405) ≤ 1
  generalize hS : filter (fun a => 0 ≤ 1-‖y-ctr a‖^2/17.405) (range 13) = S
  --> S : Finset ℕ;  hS : {a ∈ range 13 | 0 ≤ 1 - ‖y - ctr a‖ ^ 2 / 17.405} = S
  --> ⊢ ∑ a ∈ S, (1 - ‖y - ctr a‖ ^ 2 / 17.405) ≤ 1
  have m (a) (h : a ∈ S) : a < 13 := by rw [← hS] at h; /-> h : a ∈ {a ∈ range 13 | 0 ≤ 1 - ‖y - ctr a‖ ^ 2 / 17.405} -/ exact mem_range.1 (mem_filter.1 h).1
  have A : ∑ a ∈ S, ∑ b ∈ S, (2*inner ℝ (y-ctr a) (y-ctr b)) ≤ ∑ a ∈ S, ∑ b ∈ S, (‖y-ctr a‖^2+‖y-ctr b‖^2-34.81+if a = b then 34.81 else 0) := by
    gcongr with a ha b hb
    --> a : ℕ;  ha : a ∈ S;  b : ℕ;  hb : b ∈ S
    --> ⊢ 2 * inner ℝ (y - ctr a) (y - ctr b) ≤ ‖y - ctr a‖ ^ 2 + ‖y - ctr b‖ ^ 2 - 34.81 + if a = b then 34.81 else 0
    have := norm_sub_sq_real (y-ctr a) (y-ctr b)
    --> this : ‖y - ctr a - (y - ctr b)‖ ^ 2 = ‖y - ctr a‖ ^ 2 - 2 * inner ℝ (y - ctr a) (y - ctr b) + ‖y - ctr b‖ ^ 2
    rw [sub_sub_sub_cancel_left] at this
    --> this : ‖ctr b - ctr a‖ ^ 2 = ‖y - ctr a‖ ^ 2 - 2 * inner ℝ (y - ctr a) (y - ctr b) + ‖y - ctr b‖ ^ 2
    split_ifs with k
    --> k : a = b  ⊢ 2 * inner ℝ (y - ctr a) (y - ctr b) ≤ ‖y - ctr a‖ ^ 2 + ‖y - ctr b‖ ^ 2 - 34.81 + 34.81
    · linarith [sq_nonneg ‖ctr b-ctr a‖]
    --> k : ¬a = b  ⊢ 2 * inner ℝ (y - ctr a) (y - ctr b) ≤ ‖y - ctr a‖ ^ 2 + ‖y - ctr b‖ ^ 2 - 34.81 + 0
    · nlinarith [ctr_far (m b hb) (m a ha) (Ne.symm k)]
  simp only [← mul_sum, ← inner_sum, ← sum_inner] at A
  --> A : 2 * inner ℝ (∑ i ∈ S, (y - ctr i)) (∑ i ∈ S, (y - ctr i)) ≤ …
  have A := (mul_nonneg zero_le_two real_inner_self_nonneg).trans A
  --> A : 0 ≤ ∑ a ∈ S, ∑ b ∈ S, (‖y - ctr a‖ ^ 2 + ‖y - ctr b‖ ^ 2 - 34.81 + if a = b then 34.81 else 0)
  simp +contextual [sum_add_distrib, ← mul_sum] at A
  --> A : 0 ≤ ↑(#S) * ∑ i ∈ S, ‖y - ctr i‖ ^ 2 + ↑(#S) * ∑ i ∈ S, ‖y - ctr i‖ ^ 2 - ↑(#S) * (↑(#S) * 34.81) + ↑(#S) * 34.81
  rcases S.eq_empty_or_nonempty with rfl|n
  --> hS : {a ∈ range 13 | 0 ≤ 1 - ‖y - ctr a‖ ^ 2 / 17.405} = ∅;  m : ∀ a ∈ ∅, a < 13
  --> A✝ : 2 * inner ℝ (∑ i ∈ ∅, (y - ctr i)) (∑ i ∈ ∅, (y - ctr i)) ≤ ∑ a ∈ ∅, ∑ b ∈ ∅, (‖y - ctr a‖ ^ 2 + ‖y - ctr b‖ ^ 2 - 34.81 + if a = b then 34.81 else 0)
  --> A : 0 ≤ ↑(#∅) * ∑ i ∈ ∅, ‖y - ctr i‖ ^ 2 + ↑(#∅) * ∑ i ∈ ∅, ‖y - ctr i‖ ^ 2 - ↑(#∅) * (↑(#∅) * 34.81) + ↑(#∅) * 34.81
  --> ⊢ ∑ a ∈ ∅, (1 - ‖y - ctr a‖ ^ 2 / 17.405) ≤ 1
  · simp
  --> n : S.Nonempty
  have : (0:ℝ) < S.card := by simpa using n
  rw [sum_sub_distrib, ← sum_div, sum_const, nsmul_eq_mul, d17]
  --> ⊢ ↑(#S) * 1 - (∑ i ∈ S, ‖y - ctr i‖ ^ 2) * (200 / 3481) ≤ 1
  refine le_of_mul_le_mul_left ?_ this; /-> ⊢ ↑(#S) * (↑(#S) * 1 - (∑ i ∈ S, ‖y - ctr i‖ ^ 2) * (200 / 3481)) ≤ ↑(#S) * 1 -/ linarith
def bw (r : ℝ) : ℝ := if r ≤ 2.95 then 1 else 0
def vin (r : ℝ) := bw r * (Vs r + 0.25*(1-wt r) - 10/r)
lemma bw0 (r) : 0 ≤ bw r := by unfold bw; /-> ⊢ 0 ≤ if r ≤ 2.95 then 1 else 0 -/ positivity
lemma bw1 (r) : bw r ≤ 1 := by unfold bw; /-> ⊢ (if r ≤ 2.95 then 1 else 0) ≤ 1 -/ split_ifs <;> norm_num
@[fun_prop] lemma bw_m : Measurable bw := Measurable.ite measurableSet_Iic measurable_const measurable_const
lemma bw_sum (y : Space) : ∑ a ∈ range 13, bw ‖y-ctr a‖ ≤ 1 := by
  simp only [bw, sum_boole, Nat.cast_le_one, card_le_one, mem_filter, mem_range]
  --> ⊢ ∀ (a : ℕ), a < 13 ∧ ‖y - ctr a‖ ≤ 2.95 → ∀ (b : ℕ), b < 13 ∧ ‖y - ctr b‖ ≤ 2.95 → a = b
  intro a ha b hb; by_contra k; /-> a : ℕ;  ha : a < 13 ∧ ‖y - ctr a‖ ≤ 2.95;  b : ℕ;  hb : b < 13 ∧ ‖y - ctr b‖ ≤ 2.95;  k : ¬a = b  ⊢ False -/ linarith [ctr_tri ha.1 hb.1 k y, ha.2, hb.2]
lemma vin_sum (h : Pot.Facts) (y : Space) : ∑ a ∈ range 13, vin ‖y-ctr a‖ ≤ ∑ a ∈ range 13, (Vs ‖y-ctr a‖ - 10/‖y-ctr a‖) + 0.250013 := by
  let f (r : ℝ) := if r ≤ 2.95 then 1-wt r else bf r
  have A (r) : vin r ≤ (Vs r-10/r) + 0.25*f r + 0.000001 := by
    simp only [vin, bw, f]; split_ifs with k; linarith; /-> k : ¬r ≤ 2.95  ⊢ 0 * (Vs r + 0.25 * (1 - wt r) - 10 / r) ≤ Vs r - 10 / r + 0.25 * bf r + 1e-6 -/ linarith [Vs_out h (not_le.1 k).le]
  have B : ∑ a ∈ range 13, f ‖y-ctr a‖ ≤ 1 := by
    by_cases k : ∃ a < 13, ‖y-ctr a‖ < 1.72
    --> k : ∃ a < 13, ‖y - ctr a‖ < 1.72
    · obtain ⟨a,ha,k⟩ := k
      --> a : ℕ;  ha : a < 13;  k : ‖y - ctr a‖ < 1.72
      rw [sum_eq_single_of_mem a (mem_range.2 ha)]
      --> ⊢ f ‖y - ctr a‖ ≤ 1
      · simp only [f]; rw [if_pos (by linarith)]; /-> ⊢ 1 - wt ‖y - ctr a‖ ≤ 1 -/ exact sub_le_self _ (by unfold wt; /-> ⊢ 0 ≤ min (‖y - ctr a‖ ^ 2 / 17.405) (max 0 (10 * (‖y - ctr a‖ - 1.7))) -/ positivity)
      --> ⊢ ∀ b ∈ range 13, b ≠ a → f ‖y - ctr b‖ = 0
      intro b hb n
      --> b : ℕ;  hb : b ∈ range 13;  n : b ≠ a
      have := ctr_tri (mem_range.1 hb) ha n y
      --> this : 5.90005 ≤ ‖y - ctr b‖ + ‖y - ctr a‖
      simp only [f]; rw [if_neg (by linarith)]; /-> ⊢ bf ‖y - ctr b‖ = 0 -/ exact max_eq_left (by rw [d17]; /-> ⊢ 1 - ‖y - ctr b‖ ^ 2 * (200 / 3481) ≤ 0 -/ nlinarith)
    --> k : ¬∃ a < 13, ‖y - ctr a‖ < 1.72
    refine le_trans (sl fun a ha => ?_) (blich y)
    --> a : ℕ;  ha : a < 13  ⊢ f ‖y - ctr a‖ ≤ bf ‖y - ctr a‖
    have := not_lt.1 fun z => k ⟨a,ha,z⟩
    --> this : 1.72 ≤ ‖y - ctr a‖
    simp only [f]; split_ifs; swap; /-> h✝ : ¬‖y - ctr a‖ ≤ 2.95  ⊢ bf ‖y - ctr a‖ ≤ bf ‖y - ctr a‖ -/ rfl
    --> h✝ : ‖y - ctr a‖ ≤ 2.95  ⊢ 1 - wt ‖y - ctr a‖ ≤ bf ‖y - ctr a‖
    rw [wt, min_eq_left (le_max_of_le_right (by rw [d17]; nlinarith))]; /-> ⊢ 1 - ‖y - ctr a‖ ^ 2 / 17.405 ≤ bf ‖y - ctr a‖ -/ exact le_max_right _ _
  refine (sl fun a _ => A _).trans ?_
  --> ⊢ ∑ i ∈ range 13, (Vs ‖y - ctr i‖ - 10 / ‖y - ctr i‖ + 0.25 * f ‖y - ctr i‖ + 1e-6) ≤ …
  simp only [sum_add_distrib, ← mul_sum, sum_const, card_range, nsmul_eq_mul]; push_cast; /-> ⊢ ∑ x ∈ range 13, (Vs ‖y - ctr x‖ - 10 / ‖y - ctr x‖) + 0.25 * ∑ i ∈ range 13, f ‖y - ctr i‖ + 13 * 1e-6 ≤ ∑ x ∈ range 13, (Vs ‖y - ctr x‖ - 10 / ‖y - ctr x‖) + 0.250013 -/ linarith
def Rr (r : ℝ) := 1/r - softCoulomb 0.54 r
lemma pot_low (h : Pot.Facts) (x : Config 130) : ebase + ∑ i, (∑ a ∈ range 13, vin ‖x i-ctr a‖ + ∑ j ∈ Iio i, Rr ‖x i-x j‖) ≤ (molecule 130 65 nuclei).potential x := by
  have O := onsager_clouds x (w := fun _ => sw) (fun _ => by norm_num [sw]) (range 13 ×ˢ range 5) (fun a => sq_ a.2) (fun a => ctr a.1) (v := fun a => sv a.2)
    fun a ha => h.1 _ (mem_range.1 (mem_product.1 ha).2)
  --> O : ∑ i, (∑ a ∈ range 13 ×ˢ range 5, sq_ a.2 * softCoulomb (1 / √(sw + sv a.2)) ‖x i - ctr a.1‖ - 1 / √(2 * π * sw)) - (∑ a ∈ range 13 ×ˢ range 5, ∑ b ∈ range 13 ×ˢ range 5, sq_ a.2 * softCoulomb (1 / √(sv a.2 + sv b.2)) ‖ctr a.1 - ctr b.1‖ * sq_ b.2) / 2 ≤ ∑ i, ∑ j < i, softCoulomb (1 / √(sw + sw)) ‖x i - x j‖
  have e : 1/√(sw+sw) = 0.54 := by rw [show sw+sw = (1/0.54)^2 by norm_num [sw], sqrt_sq] <;> norm_num
  have V := sum_le_sum fun i (_ : i ∈ univ) => vin_sum h (x i)
  --> V : ∑ i, ∑ a ∈ range 13, vin ‖x i - ctr a‖ ≤ ∑ i, (∑ a ∈ range 13, (Vs ‖x i - ctr a‖ - 10 / ‖x i - ctr a‖) + 0.250013)
  simp only [pot_eq, ebase, ens, sof, ← softCoulomb_eq_boys, Rr]
  --> ⊢ enn - (∑ x ∈ range 13, ∑ x_1 ∈ range 5, ∑ x_2 ∈ range 13, ∑ x_3 ∈ range 5, sq_ x_1 * softCoulomb (1 / √(sv x_1 + sv x_3)) (nD x x_2) * sq_ x_3) / 2 - 130 * (0.250013 + 1 / √(2 * π * sw)) + ∑ i, (∑ a ∈ range 13, vin ‖x i - ctr a‖ + ∑ j < i, (1 / ‖x i - x j‖ - softCoulomb 0.54 ‖x i - x j‖)) ≤ ∑ i, (∑ j < i, 1 / ‖x i - x j‖ - ∑ a ∈ range 13, 10 / ‖x i - ctr a‖) + enn
  simp only [e, sum_product, ctr_d, Vs, smu, sum_add_distrib, sum_sub_distrib, sum_const, card_univ, Fintype.card_fin, nsmul_eq_mul, Nat.cast_ofNat] at O V ⊢
  --> O : ∑ x_1, ∑ x_2 ∈ range 13, ∑ x_3 ∈ range 5, sq_ x_3 * softCoulomb (1 / √(sw + sv x_3)) ‖x x_1 - ctr x_2‖ - 130 * (1 / √(2 * π * sw)) - (∑ x ∈ range 13, ∑ x_1 ∈ range 5, ∑ x_2 ∈ range 13, ∑ x_3 ∈ range 5, sq_ x_1 * softCoulomb (1 / √(sv x_1 + sv x_3)) (nD x x_2) * sq_ x_3) / 2 ≤ ∑ x_1, ∑ x_2 < x_1, softCoulomb 0.54 ‖x x_1 - x x_2‖
  --> V : … ≤ ∑ x_1, ∑ x_2 ∈ range 13, ∑ j ∈ range 5, sq_ j * softCoulomb (1 / √(sw + sv j)) ‖x x_1 - ctr x_2‖ - ∑ x_1, ∑ x_2 ∈ range 13, 10 / ‖x x_1 - ctr x_2‖ + 130 * 0.250013
  --> ⊢ … + (∑ x_1, ∑ a ∈ range 13, vin ‖x x_1 - ctr a‖ + (∑ x_1, ∑ x_2 < x_1, 1 / ‖x x_1 - x x_2‖ - ∑ x_1, ∑ x_2 < x_1, softCoulomb 0.54 ‖x x_1 - x x_2‖)) ≤ ∑ x_1, ∑ j < x_1, 1 / ‖x x_1 - x j‖ - ∑ x_1, ∑ a ∈ range 13, 10 / ‖x x_1 - ctr a‖ + enn
  linarith
end
end

-- Module Ric
section
noncomputable section
open QM Numerics Finset Real
lemma osc {f f' : ℝ → ℝ} (h : ∀ x, HasDerivAt f (f' x) x) (c : Continuous f') {u v x} (hx : x ∈ Set.Icc u v) :
    (f x - f u)^2 ≤ (v-u) * ∫ t in u..v, f' t^2 := …  -- left out, as it's proved elsewhere
macro "ci" : tactic => `(tactic| exact Continuous.intervalIntegrable (by fun_prop) _ _)
lemma cell {R R' s s' q : ℝ → ℝ} (hR : ∀ x, HasDerivAt R (R' x) x) (cR : Continuous R') (hs : ∀ x, HasDerivAt s (s' x) x) (cs : Continuous s')
    (cq : Continuous q) {u v d w K : ℝ} (hu : 0 < u) (hd : 0 < d) (hv : v = u*(1+d)) (hw : ∀ x ∈ Set.Icc u v, w ≤ q x)
    (hK : K = u*(1/(2*d) - (|w| *(1+d)+1))) (K0 : 0 ≤ K) :
    K*(R v-R u)^2 + u*d*(w-d*(|w|+1))*R u^2 - 2*(u*d*s u)*R u ≤ ∫ r in u..v, (r^2*R' r^2/2+q r*R r^2 - 2*(s r*R r) + d*(s r^2+(r*s' r)^2)) := by
  have : Continuous R := continuous_iff_continuousAt.2 fun x => (hR x).continuousAt
  have : Continuous s := continuous_iff_continuousAt.2 fun x => (hs x).continuousAt
  have uv : u ≤ v := by nlinarith
  have e : v-u = u*d := by linarith
  have am (a b : ℝ) {B} (h : b^2 ≤ u*d*B) : 2*|a*b| ≤ d*a^2+u*B := by
    refine le_of_mul_le_mul_left ?_ hd
    --> ⊢ d * (2 * |a * b|) ≤ d * (d * a ^ 2 + u * B)
    rcases abs_choice (a*b) with k|k <;> rw [k] <;> nlinarith [sq_nonneg (d*a-b), sq_nonneg (d*a+b)]
  have k := intervalIntegral.integral_mono_on (μ := volume) (f := fun r => u^2/2*R' r^2 + d*u^2*s' r^2 +
    ((w-d*(|w|+1))*R u^2 - 2*s u*R u - u*(|w| *(1+d)+1)*(∫ t in u..v, R' t^2) - u*∫ t in u..v, s' t^2))
    (g := fun r => r^2*R' r^2/2+q r*R r^2 - 2*(s r*R r) + d*(s r^2+(r*s' r)^2)) uv (by ci) (by ci) fun x hx => by
      --> x : ℝ;  hx : x ∈ Set.Icc u v
      --> ⊢ u ^ 2 / 2 * R' x ^ 2 + d * u ^ 2 * s' x ^ 2 + (((w - d * (|w| + 1)) * R u ^ 2 - 2 * s u * R u - u * (|w| * (1 + d) + 1) * ∫ (t : ℝ) in u..v, R' t ^ 2) - u * ∫ (t : ℝ) in u..v, s' t ^ 2) ≤ x ^ 2 * R' x ^ 2 / 2 + q x * R x ^ 2 - 2 * (s x * R x) + d * (s x ^ 2 + (x * s' x) ^ 2)
      have A := osc hR cR hx; have B := osc hs cs hx
      --> A : (R x - R u) ^ 2 ≤ (v - u) * ∫ (t : ℝ) in u..v, R' t ^ 2
      --> B : (s x - s u) ^ 2 ≤ (v - u) * ∫ (t : ℝ) in u..v, s' t ^ 2
      rw [e] at A B
      --> A : (R x - R u) ^ 2 ≤ u * d * ∫ (t : ℝ) in u..v, R' t ^ 2
      --> B : (s x - s u) ^ 2 ≤ u * d * ∫ (t : ℝ) in u..v, s' t ^ 2
      have x2 : u^2 ≤ x^2 := by gcongr; /-> ⊢ u ≤ x -/ exact hx.1
      have := neg_abs_le (w*(R u*(R x-R u))); rw [abs_mul] at this
      --> this : -(|w| * |R u * (R x - R u)|) ≤ w * (R u * (R x - R u))
      linarith [mul_le_mul_of_nonneg_left (am (R u) _ A) (abs_nonneg w), mul_le_mul_of_nonneg_left A (abs_nonneg w), am (R u) _ B, am (s x) _ A,
        le_abs_self (R u*(s x-s u)), le_abs_self (s x*(R x-R u)), mul_le_mul_of_nonneg_right (neg_abs_le w) (sq_nonneg (R x-R u)),
        mul_le_mul_of_nonneg_right (hw x hx) (sq_nonneg (R x)), mul_le_mul_of_nonneg_right x2 (show 0 ≤ R' x^2/2+d*s' x^2 by positivity)]
  --> k : ∫ (u_1 : ℝ) in u..v, u ^ 2 / 2 * R' u_1 ^ 2 + d * u ^ 2 * s' u_1 ^ 2 + (((w - d * (|w| + 1)) * R u ^ 2 - 2 * s u * R u - u * (|w| * (1 + d) + 1) * ∫ (t : ℝ) in u..v, R' t ^ 2) - u * ∫ (t : ℝ) in u..v, s' t ^ 2) ≤ ∫ (u : ℝ) in u..v, u ^ 2 * R' u ^ 2 / 2 + q u * R u ^ 2 - 2 * (s u * R u) + d * (s u ^ 2 + (u * s' u) ^ 2)
  refine le_trans ?_ k
  --> ⊢ … ≤ ∫ (u_1 : ℝ) in u..v, u ^ 2 / 2 * R' u_1 ^ 2 + d * u ^ 2 * s' u_1 ^ 2 + (((w - d * (|w| + 1)) * R u ^ 2 - 2 * s u * R u - u * (|w| * (1 + d) + 1) * ∫ (t : ℝ) in u..v, R' t ^ 2) - u * ∫ (t : ℝ) in u..v, s' t ^ 2)
  simp (disch := ci) only [intervalIntegral.integral_add, intervalIntegral.integral_const_mul, intervalIntegral.integral_const, smul_eq_mul]
  --> ⊢ … ≤ ((u ^ 2 / 2 * ∫ (x : ℝ) in u..v, R' x ^ 2) + d * u ^ 2 * ∫ (x : ℝ) in u..v, s' x ^ 2) + (v - u) * ((… - u * (|w| * (1 + d) + 1) * ∫ (x : ℝ) in u..v, R' x ^ 2) - u * ∫ (x : ℝ) in u..v, s' x ^ 2)
  have A := mul_le_mul_of_nonneg_left (osc hR cR ⟨uv,le_rfl⟩) K0
  --> A : K * (R v - R u) ^ 2 ≤ K * ((v - u) * ∫ (t : ℝ) in u..v, R' t ^ 2)
  have : K*(u*d) = u^2/2 - u^2*d*(|w| *(1+d)+1) := by rw [hK]; /-> ⊢ u * (1 / (2 * d) - (|w| * (1 + d) + 1)) * (u * d) = u ^ 2 / 2 - u ^ 2 * d * (|w| * (1 + d) + 1) -/ field_simp
  rw [e] at A ⊢; rw [← mul_assoc K, this] at A; /-> A : K * (R v - R u) ^ 2 ≤ (u ^ 2 / 2 - u ^ 2 * d * (|w| * (1 + d) + 1)) * ∫ (t : ℝ) in u..v, R' t ^ 2  ⊢ … ≤ … + u * d * … -/ linarith
lemma ricc (K W G d B y : ℕ → ℝ) (n : ℕ) (d0 : d 0 = W 0+K 0) (B0 : B 0 = G 0)
    (ds : ∀ i < n, d (i+1) = W (i+1)+K (i+1)+K i-K i^2/d i) (Bs : ∀ i < n, B (i+1) = G (i+1)+K i/d i*B i) (p : ∀ i < n+1, 0 < d i) :
    (K n-K n^2/d n)*y (n+1)^2 - 2*(K n/d n*B n)*y (n+1) - ∑ i ∈ range (n+1), B i^2/d i ≤ ∑ i ∈ range (n+1), (K i*(y (i+1)-y i)^2+W i*y i^2-2*G i*y i) := by
  have st (i) (h : 0 < d i) : (K i*y (i+1)+B i)^2/d i ≥ 2*(K i*y (i+1)+B i)*y i-d i*y i^2 := by
    rw [ge_iff_le, le_div_iff₀ h]; /-> ⊢ (2 * (K i * y (i + 1) + B i) * y i - d i * y i ^ 2) * d i ≤ (K i * y (i + 1) + B i) ^ 2 -/ nlinarith [sq_nonneg (K i*y (i+1)+B i-d i*y i)]
  induction n with
  --> ds : ∀ i < 0, d (i + 1) = W (i + 1) + K (i + 1) + K i - K i ^ 2 / d i
  --> Bs : ∀ i < 0, B (i + 1) = G (i + 1) + K i / d i * B i;  p : ∀ i < 0 + 1, 0 < d i
  --> ⊢ (K 0 - K 0 ^ 2 / d 0) * y (0 + 1) ^ 2 - 2 * (K 0 / d 0 * B 0) * y (0 + 1) - ∑ i ∈ range (0 + 1), B i ^ 2 / d i ≤ ∑ i ∈ range (0 + 1), …
  | zero => rw [sum_range_one, sum_range_one]; /-> ⊢ … - B 0 ^ 2 / d 0 ≤ K 0 * (y (0 + 1) - y 0) ^ 2 + W 0 * y 0 ^ 2 - 2 * G 0 * y 0 -/ linear_combination (st 0 (p 0 (by omega))).le + y 0^2*d0 - 2*y 0*B0
  | succ n ih =>
    --> ih : (∀ i < n, d (i + 1) = W (i + 1) + K (i + 1) + K i - K i ^ 2 / d i) → (∀ i < n, B (i + 1) = G (i + 1) + K i / d i * B i) → (∀ i < n + 1, 0 < d i) → (K n - K n ^ 2 / d n) * y (n + 1) ^ 2 - 2 * (K n / d n * B n) * y (n + 1) - ∑ i ∈ range (n + 1), B i ^ 2 / d i ≤ ∑ i ∈ range (n + 1), (K i * (y (i + 1) - y i) ^ 2 + W i * y i ^ 2 - 2 * G i * y i)
    --> ds : ∀ i < n + 1, d (i + 1) = W (i + 1) + K (i + 1) + K i - K i ^ 2 / d i
    --> Bs : ∀ i < n + 1, B (i + 1) = G (i + 1) + K i / d i * B i;  p : ∀ i < n + 1 + 1, 0 < d i
    --> ⊢ (K (n + 1) - K (n + 1) ^ 2 / d (n + 1)) * y (n + 1 + 1) ^ 2 - 2 * (K (n + 1) / d (n + 1) * B (n + 1)) * y (n + 1 + 1) - ∑ i ∈ range (n + 1 + 1), B i ^ 2 / d i ≤ ∑ i ∈ range (n + 1 + 1), …
    have := ih (fun i _ => ds i (by omega)) (fun i _ => Bs i (by omega)) fun i _ => p i (by omega)
    --> this : (K n - K n ^ 2 / d n) * y (n + 1) ^ 2 - 2 * (K n / d n * B n) * y (n + 1) - ∑ i ∈ range (n + 1), B i ^ 2 / d i ≤ ∑ i ∈ range (n + 1), (K i * (y (i + 1) - y i) ^ 2 + W i * y i ^ 2 - 2 * G i * y i)
    rw [sum_range_succ _ (n+1), sum_range_succ _ (n+1)]
    --> ⊢ … - (∑ x ∈ range (n + 1), B x ^ 2 / d x + B (n + 1) ^ 2 / d (n + 1)) ≤ ∑ x ∈ range (n + 1), (K x * (y (x + 1) - y x) ^ 2 + W x * y x ^ 2 - 2 * G x * y x) + (K (n + 1) * (y (n + 1 + 1) - y (n + 1)) ^ 2 + W (n + 1) * y (n + 1) ^ 2 - 2 * G (n + 1) * y (n + 1))
    linear_combination this + (st (n+1) (p _ (by omega))).le + y (n+1)^2*ds n (by omega) - 2*y (n+1)*Bs n (by omega)
lemma core {R R' q : ℝ → ℝ} (hR : ∀ x, HasDerivAt R (R' x) x) (cR : Continuous R') (cq : Continuous q) {u : ℝ} (u0 : 0 ≤ u) (u1 : u ≤ 0.001)
    (h : ∀ x ∈ Set.Icc 0 u, -10.1*x ≤ q x) : -5.1*u^2*R u^2 ≤ ∫ r in 0..u, (r^2*R' r^2/2+q r*R r^2) := by
  have : Continuous R := continuous_iff_continuousAt.2 fun x => (hR x).continuousAt
  have k := intervalIntegral.integral_eq_sub_of_hasDerivAt (a := 0) (b := u) (fun x _ => ((hasDerivAt_pow 2 x).const_mul (-5.1)).fun_mul ((hR x).fun_pow 2)) (by ci)
  --> k : ∫ (y : ℝ) in 0..u, -5.1 * (↑2 * y ^ (2 - 1)) * R y ^ 2 + -5.1 * y ^ 2 * (↑2 * R y ^ (2 - 1) * R' y) = -5.1 * u ^ 2 * R u ^ 2 - -5.1 * 0 ^ 2 * R 0 ^ 2
  refine le_trans (le_trans (by simp) k.ge) (intervalIntegral.integral_mono_on u0 (by ci) (by ci) fun x hx => ?_)
  --> x : ℝ;  hx : x ∈ Set.Icc 0 u
  --> ⊢ -5.1 * (↑2 * x ^ (2 - 1)) * R x ^ 2 + -5.1 * x ^ 2 * (↑2 * R x ^ (2 - 1) * R' x) ≤ x ^ 2 * R' x ^ 2 / 2 + q x * R x ^ 2
  norm_num
  --> ⊢ -(51 / 10 * (2 * x) * R x ^ 2) ≤ x ^ 2 * R' x ^ 2 / 2 + q x * R x ^ 2 + 51 / 10 * x ^ 2 * (2 * R x * R' x)
  nlinarith [mul_le_mul_of_nonneg_right (h x hx) (sq_nonneg (R x)), sq_nonneg (x*(R' x+10.2*R x)), mul_le_mul_of_nonneg_right (hx.2.trans u1) (mul_nonneg hx.1 (sq_nonneg (R x))), mul_nonneg hx.1 (sq_nonneg (R x))]
end
end

-- Module One
def One.Facts : Prop :=
  (∀ «l» : ℕ, «l» < (7 : ℕ) → (((0 : ℕ) < (Numerics.«rn» «l»)) ∧ (((Numerics.«rr» «l» (0 : ℕ)) ≤ (0.001 : ℝ)) ∧ ((∀ «p» : ℕ, «p» < (3 : ℕ) → ((Numerics.«rnode» «l» «p») < ((Numerics.«rn» «l») + (1 : ℕ)))) ∧ (∀ «i» : ℕ, «i» < ((Numerics.«rn» «l») + (1 : ℕ)) → (((0 : ℝ) < … (the rest restates the numerics in Lean)
section
noncomputable section
open QM Numerics Finset Real
def qf (l : ℕ) (r : ℝ) := l*(l+1)/2 + r^2*(Vs r+0.25*(1-wt r)) - 10*r
@[fun_prop] lemma wt_c : Continuous wt := by unfold wt; fun_prop
@[fun_prop] lemma qf_c (l) : Continuous (qf l) := by unfold qf; /-> ⊢ Continuous fun r => ↑l * (↑l + 1) / 2 + r ^ 2 * (Vs r + 0.25 * (1 - wt r)) - 10 * r -/ fun_prop
def r0 : ℝ := 2.95 * exp (-8)
lemma rr0 (l) : rr l 0 = r0 := by simp [rr, r0]
lemma rr_pos (l i) : 0 < rr l i := by unfold rr; /-> ⊢ 0 < 2.95 * rexp (8 * ↑i / ↑(rn l) - 8) -/ positivity
lemma r0_pos : 0 < r0 := rr0 0 ▸ rr_pos 0 0
lemma r0_le : r0 ≤ 2.95 := mul_le_of_le_one_right (by norm_num) (by simp)
lemma rr_s (l i) : rr l (i+1) = rr l i * (1+rd l) := by
  simp only [rr, rd, add_sub_cancel, mul_assoc, ← exp_add]; congr 2; push_cast; /-> ⊢ 8 * (↑i + 1) / ↑(rn l) - 8 = 8 * ↑i / ↑(rn l) - 8 + 8 / ↑(rn l) -/ ring
lemma rr_n {l} (h : 0 < rn l) : rr l (rn l) = 2.95 := by simp [rr, h.ne']
lemma rlx {l i} (h : i ≤ rn l) : rl (rx l+i) = l ∧ ri (rx l+i) = i := by
  have : rl (rx l+i) = l := by unfold rl rx; unfold rn at h; /-> h : i ≤ if l = 0 then 1499999 else if l = 1 then 899999 else 99999  ⊢ (if (if l = 0 then 0 else if l = 1 then 1500000 else 2200000 + 100000 * l) + i < 1500000 then 0 else if (if l = 0 then 0 else if l = 1 then 1500000 else 2200000 + 100000 * l) + i < 2400000 then 1 else ((if l = 0 then 0 else if l = 1 then 1500000 else 2200000 + 100000 * l) + i - 2200000) / 100000) = l -/ split_ifs at h ⊢ <;> omega
  simp [ri, this]
lemma rG2_eq {l i p} (h : i ≤ rn l) (hp : p < npr l+3) : rG2 l p i = rG l p i := by
  unfold rG2; rw [if_pos hp]; unfold rG; split_ifs <;> try rfl
  --> h✝¹ : p < npr l;  h✝ : i < rn l
  --> ⊢ rd l * ∑ j ∈ range (npr l), l_c (11 * l + p) j * rEt (rx l + i) j = rr l i * rd l * rs l p (rr l i)
  simp only [rEt, rrt, rlx h, rs, mul_sum]; /-> ⊢ ∑ i_1 ∈ range (npr l), rd l * (l_c (11 * l + p) i_1 * (rr l i ^ (l + 3) * rexp (-l_e l i_1 * rr l i ^ 2))) = ∑ i_1 ∈ range (npr l), rr l i * rd l * (rr l i ^ (l + 2) * (l_c (11 * l + p) i_1 * rexp (-l_e l i_1 * rr l i ^ 2))) -/ sring
lemma rD0 (l) : rD l 0 = rW l 0+rK l 0 := by rw [rD, rDt]; /-> ⊢ (if rx l + 0 = 0 ∨ ri (rx l + 0) = 0 then rW (rl (rx l + 0)) 0 + rKt (rx l + 0) else rW (rl (rx l + 0)) (ri (rx l + 0)) + rKt (rx l + 0) + rKt (rx l + 0 - 1) - rKt (rx l + 0 - 1) ^ 2 / rDt (rx l + 0 - 1)) = rW l 0 + rK l 0 -/ simp only [rKt, rlx (Nat.zero_le _), or_true, if_true]
lemma rDs {l i} (h : i < rn l) : rD l (i+1) = rW l (i+1)+rK l (i+1)+rK l i-rK l i^2/rD l i := by
  rw [rD, rDt, show rx l+(i+1)-1 = rx l+i by omega]; simp only [rKt, rlx h.le, rlx (i := i+1) h]; /-> ⊢ (if rx l + (i + 1) = 0 ∨ i + 1 = 0 then rW l 0 + rK l (i + 1) else … - rK l i ^ 2 / rDt (rx l + i)) = rW l (i + 1) + rK l (i + 1) + rK l i - rK l i ^ 2 / rD l i -/ exact if_neg (by omega)
lemma rB0 {l p} (hp : p < npr l+3) : rB l 0 p = rG l p 0 := by rw [rB, rBt]; /-> ⊢ (if rx l + 0 = 0 ∨ ri (rx l + 0) = 0 then rG2 (rl (rx l + 0)) p 0 else rGt (rx l + 0) p + rTt (rx l + 0 - 1) * rBt (rx l + 0 - 1) p) = rG l p 0 -/ simp only [rlx (Nat.zero_le _), or_true, if_true, rG2_eq (Nat.zero_le _) hp]
lemma rBs {l i p} (h : i < rn l) (hp : p < npr l+3) : rB l (i+1) p = rG l p (i+1)+rK l i/rD l i*rB l i p := by
  rw [rB, rBt, show rx l+(i+1)-1 = rx l+i by omega]; simp only [rGt, rTt, rKt, rlx h.le, rlx (i := i+1) h, rG2_eq (i := i+1) h hp]; /-> ⊢ (if rx l + (i + 1) = 0 ∨ i + 1 = 0 then rG2 l p 0 else rG l p (i + 1) + rK l i / rDt (rx l + i) * rBt (rx l + i) p) = … -/ exact if_neg (by omega)
lemma rq_le {l i x} (hi : i < rn l) (h : x ∈ Set.Icc (rr l i) (rr l (i+1))) : rq l i ≤ qf l x := by
  have p := rr_pos l i; have x0 := p.trans_le h.1
  --> p : 0 < rr l i;  x0 : 0 < x
  have A := vlo_le p h
  --> A : vlo (rr l i) (rr l (i + 1)) ≤ Vs x
  have ⟨h1,h2⟩ := h
  --> h1 : rr l i ≤ x;  h2 : x ≤ rr l (i + 1)
  have B : wt x ≤ wt (rr l (i+1)) := by unfold wt; /-> ⊢ min (x ^ 2 / 17.405) (max 0 (10 * (x - 1.7))) ≤ min (rr l (i + 1) ^ 2 / 17.405) (max 0 (10 * (rr l (i + 1) - 1.7))) -/ gcongr
  have C (w : ℝ) : min (rr l i^2*w) (rr l (i+1)^2*w) ≤ x^2*w := by
    rcases le_total 0 w with k|k
    --> k : 0 ≤ w
    · exact min_le_of_left_le (by gcongr)
    --> k : w ≤ 0
    · exact min_le_of_right_le (mul_le_mul_of_nonpos_right (by gcongr) k)
  rw [rq, rqt, (rlx hi.le).1, (rlx hi.le).2, rq0, if_pos hi, vmin, qf]
  --> ⊢ ↑l * (↑l + 1) / 2 + (min (rr l i ^ 2 * (vlo (rr l i) (rr l (i + 1)) + 0.25 * (1 - wt (rr l (i + 1))))) (rr l (i + 1) ^ 2 * (vlo (rr l i) (rr l (i + 1)) + 0.25 * (1 - wt (rr l (i + 1))))) - 10 * rr l (i + 1)) ≤ ↑l * (↑l + 1) / 2 + x ^ 2 * (Vs x + 0.25 * (1 - wt x)) - 10 * x
  linarith [C (vlo (rr l i) (rr l (i+1)) + 0.25*(1-wt (rr l (i+1)))), mul_le_mul_of_nonneg_left A (sq_nonneg x), mul_le_mul_of_nonneg_left B (sq_nonneg x)]
lemma qf_core (h : Pot.Facts) (l) {x : ℝ} (a : 0 ≤ x) (b : x ≤ 0.001) : -10.1*x ≤ qf l x := by
  have : wt x ≤ 1 := min_le_of_left_le (by rw [d17]; /-> ⊢ x ^ 2 * (200 / 3481) ≤ 1 -/ nlinarith)
  have k := (abs_le.1 (Vs_b h x)).1
  --> k : -90 ≤ Vs x
  have : (0:ℝ) ≤ l*(l+1) := by positivity
  unfold qf; /-> ⊢ -10.1 * x ≤ ↑l * (↑l + 1) / 2 + x ^ 2 * (Vs x + 0.25 * (1 - wt x)) - 10 * x -/ nlinarith [mul_le_mul_of_nonneg_left (show -90 ≤ Vs x+0.25*(1-wt x) by linarith) (sq_nonneg x)]
def rs' (l p : ℕ) (r : ℝ) := ∑ j ∈ range (npr l), l_c (11*l+p) j * (((l:ℝ)+2)*(r^(l+1)*exp (-l_e l j*r^2)) - 2*l_e l j*(r^(l+3)*exp (-l_e l j*r^2)))
lemma rs_d (l p x) : HasDerivAt (rs l p) (rs' l p x) x := by
  have := HasDerivAt.fun_sum (u := range (npr l)) fun j _ => (dgs (l+2) (l_e l j) x).const_mul (l_c (11*l+p) j)
  --> this : HasDerivAt (fun y => ∑ i ∈ range (npr l), l_c (11 * l + p) i * (y ^ (l + 2) * rexp (-l_e l i * y ^ 2))) (∑ i ∈ range (npr l), l_c (11 * l + p) i * (↑(l + 2) * (x ^ (l + 2 - 1) * rexp (-l_e l i * x ^ 2)) - 2 * l_e l i * (x ^ (l + 2 + 1) * rexp (-l_e l i * x ^ 2)))) x
  refine (this.congr_deriv (by simp [rs'])).congr_of_eventuallyEq (.of_forall fun r => ?_)
  --> r : ℝ
  --> ⊢ rs l p r = (fun y => ∑ i ∈ range (npr l), l_c (11 * l + p) i * (y ^ (l + 2) * rexp (-l_e l i * y ^ 2))) r
  simp only [rs, mul_sum]; /-> ⊢ ∑ i ∈ range (npr l), r ^ (l + 2) * (l_c (11 * l + p) i * rexp (-l_e l i * r ^ 2)) = ∑ i ∈ range (npr l), l_c (11 * l + p) i * (r ^ (l + 2) * rexp (-l_e l i * r ^ 2)) -/ sring
@[fun_prop] lemma rs_c (l p) : Continuous (rs l p) := by unfold rs; /-> ⊢ Continuous fun r => r ^ (l + 2) * ∑ j ∈ range (npr l), l_c (11 * l + p) j * rexp (-l_e l j * r ^ 2) -/ fun_prop
@[fun_prop] lemma rs'_c (l p) : Continuous (rs' l p) := by unfold rs'; /-> ⊢ Continuous fun r => ∑ j ∈ range (npr l), l_c (11 * l + p) j * ((↑l + 2) * (r ^ (l + 1) * rexp (-l_e l j * r ^ 2)) - 2 * l_e l j * (r ^ (l + 3) * rexp (-l_e l j * r ^ 2))) -/ fun_prop
lemma gi_HI (n) {p} (h : 0 < p) : HI (fun x : ℝ => x^n*exp (-p*x^2)) (gi n p) := ⟨ig n h, gm_int n h⟩
lemma rN_HI (h : LI.Facts) {l} (hl : l < 7) (p q) : HI (fun r => rs l p r * rs l q r + r*rs' l p r*(r*rs' l q r)) (rN l p q) := by
  refine (HI.rs fun i hi => HI.rs fun j hj =>
    have k := add_pos (h.2.1 l hl i hi).1 (h.2.1 l hl j hj).1
    ((((gi_HI _ k).mul _).sub ((gi_HI _ k).mul _)).add ((gi_HI _ k).mul _)).mul _ : HI _ (rN l p q)).cg (fun r => ?_) rfl
  --> r : ℝ
  --> ⊢ … = ∑ i ∈ range (npr l), ∑ i_1 ∈ range (npr l), l_c (11 * l + p) i * l_c (11 * l + q) i_1 * ((1 + (↑l + 2) ^ 2) * (r ^ (2 * l + 4) * rexp (-(l_e l i + l_e l i_1) * r ^ 2)) - 2 * (↑l + 2) * (l_e l i + l_e l i_1) * (r ^ (2 * l + 6) * rexp (-(l_e l i + l_e l i_1) * r ^ 2)) + 4 * l_e l i * l_e l i_1 * (r ^ (2 * l + 8) * rexp (-(l_e l i + l_e l i_1) * r ^ 2)))
  simp only [rs, rs', mul_sum _ _ r, mul_sum _ _ (r^(l+2))]; simp only [sum_mul_sum, ← sum_add_distrib, neg_add, add_mul, exp_add]; sring
lemma radial (h : One.Facts) (hP : Pot.Facts) (hL : LI.Facts) {l} (hl : l < 7) {R : ℝ → ℝ} (hR : Test R) :
    quad (npr l) (hd1 l) (fun p => ∫ r in r0..2.95, rs l p r * R r) ≤ ∫ r in 0..2.95, (r^2*deriv R r^2/2+qf l r*R r^2) := by
  obtain ⟨n0,sm,nd,pos⟩ := h.1 l hl
  --> n0 : 0 < rn l;  sm : rr l 0 ≤ 1e-3;  nd : ∀ p < 3, rnode l p < rn l + 1
  --> pos : ∀ i < rn l + 1, 0 < rD l i ∧ 0 ≤ rK l i ∧ -28 ≤ rq l i
  have cR := hR.smooth.continuous
  --> cR : Continuous R
  have cR' := hR.smooth.continuous_deriv (by simp)
  --> cR' : Continuous (deriv R)
  have dR (x) := (hR.smooth.differentiable (by simp) x).hasDerivAt
  --> dR : ∀ (x : ℝ), HasDerivAt R (deriv R x) x
  have d0 : 0 < rd l := by rw [rd, sub_pos, one_lt_exp_iff]; /-> ⊢ 0 < 8 / ↑(rn l) -/ positivity
  let m (p) := ∫ r in r0..2.95, rs l p r * R r
  let y (i) := R (rr l i)
  obtain ⟨c,hc⟩ := schur_inv (by norm_num) (h.2.1 l hl).1 (h.2.1 l hl).2 fun p => if p < npr l then m p else y (rnode l (p-npr l))
  --> c : ℕ → ℝ
  --> hc : (quad (npr l + 3) (rZ l) fun p => if p < npr l then m p else y (rnode l (p - npr l))) ≤ (2 * ∑ i ∈ range (npr l + 3), c i * if i < npr l then m i else y (rnode l (i - npr l))) - quad (npr l + 3) (rA l) c
  let s (r) := ∑ p ∈ range (npr l), c p * rs l p r
  let s' (r) := ∑ p ∈ range (npr l), c p * rs' l p r
  have cs : Continuous s := by fun_prop
  have cs' : Continuous s' := by fun_prop
  have A := sl (n := rn l) fun i hi => cell (s := s) (s' := s') (K := rK l i) dR cR' (fun x => .fun_sum fun p _ => (rs_d l p x).const_mul _) cs' (qf_c l) (rr_pos l i) d0 (rr_s l i)
    (fun x => rq_le hi) (if_pos hi) (pos i (by omega)).2.1
  --> A : ∑ i ∈ range (rn l), (rK l i * (R (rr l (i + 1)) - R (rr l i)) ^ 2 + rr l i * rd l * (rq l i - rd l * (|rq l i| + 1)) * R (rr l i) ^ 2 - 2 * (rr l i * rd l * s (rr l i)) * R (rr l i)) ≤ ∑ i ∈ range (rn l), ∫ (r : ℝ) in rr l i..rr l (i + 1), r ^ 2 * deriv R r ^ 2 / 2 + qf l r * R r ^ 2 - 2 * (s r * R r) + rd l * (s r ^ 2 + (r * s' r) ^ 2)
  rw [intervalIntegral.sum_integral_adjacent_intervals (a := rr l) (fun _ _ => by ci), rr0, rr_n n0, intervalIntegral.integral_add (by ci) (by ci), intervalIntegral.integral_sub (by ci) (by ci), intervalIntegral.integral_const_mul, intervalIntegral.integral_const_mul] at A
  --> A : … ≤ ((∫ (x : ℝ) in r0..2.95, x ^ 2 * deriv R x ^ 2 / 2 + qf l x * R x ^ 2) - 2 * ∫ (x : ℝ) in r0..2.95, s x * R x) + rd l * ∫ (x : ℝ) in r0..2.95, s x ^ 2 + (x * s' x) ^ 2
  have N : ∫ r in r0..2.95, (s r^2+(r*s' r)^2) ≤ quad (npr l) (rN l) c := by
    have := (HI.quad (n := npr l) (fun p _ q _ => rN_HI hL hl p q) c).cg (g := fun r => s r^2+(r*s' r)^2) (fun r => by
      --> r : ℝ
      --> ⊢ s r ^ 2 + (r * s' r) ^ 2 = quad (npr l) (fun i j => rs l i r * rs l j r + r * rs' l i r * (r * rs' l j r)) c
      rw [quad_add, ← quad_sq, ← quad_sq, mul_sum]; congr 2; sring) rfl
    --> this : HI (fun r => s r ^ 2 + (r * s' r) ^ 2) (quad (npr l) (rN l) c)
    rw [← this.2, intervalIntegral.integral_of_le r0_le]; /-> ⊢ ∫ (x : ℝ) in Set.Ioc r0 2.95, s x ^ 2 + (x * s' x) ^ 2 ∂volume ≤ ∫ (x : ℝ), (fun r => s r ^ 2 + (r * s' r) ^ 2) x -/ exact setIntegral_le_integral this.1 (.of_forall fun _ => by positivity)
  have M : ∫ r in r0..2.95, s r*R r = ∑ p ∈ range (npr l), c p * m p := by
    simp only [s, sum_mul, mul_assoc]; rw [intervalIntegral.integral_finsetSum fun _ _ => by ci]; /-> ⊢ ∑ i ∈ range (npr l), ∫ (x : ℝ) in r0..2.95, c i * (rs l i x * R x) = ∑ p ∈ range (npr l), c p * m p -/ simp only [intervalIntegral.integral_const_mul, m]
  have B := ricc (rK l) (rW l) (fun i => ∑ p ∈ range (npr l+3), c p*rG l p i) (rD l) (fun i => ∑ p ∈ range (npr l+3), c p*rB l i p) y (rn l)
    (rD0 l) (sc fun p hp => by rw [rB0 hp]) (fun i hi => rDs hi)
    (fun i hi => by rw [mul_sum, ← sum_add_distrib]; exact sc fun p hp => by rw [rBs hi hp]; ring) fun i hi => (pos i hi).1
  --> B : (rK l (rn l) - rK l (rn l) ^ 2 / rD l (rn l)) * y (rn l + 1) ^ 2 - 2 * (rK l (rn l) / rD l (rn l) * ∑ p ∈ range (npr l + 3), c p * rB l (rn l) p) * y (rn l + 1) - ∑ i ∈ range (rn l + 1), (∑ p ∈ range (npr l + 3), c p * rB l i p) ^ 2 / rD l i ≤ ∑ i ∈ range (rn l + 1), (rK l i * (y (i + 1) - y i) ^ 2 + rW l i * y i ^ 2 - (2 * ∑ p ∈ range (npr l + 3), c p * rG l p i) * y i)
  have K0 : rK l (rn l) = 0 := by simp [rK]
  have lt {p} (h : p ∈ range (npr l)) : p < npr l := mem_range.1 h
  have E : ∑ i ∈ range (rn l+1), (rK l i*(y (i+1)-y i)^2+rW l i*y i^2-2*(∑ p ∈ range (npr l+3), c p*rG l p i)*y i) =
      ∑ i ∈ range (rn l+1), ((if i < rn l then rK l i*(y (i+1)-y i)^2 + rr l i*rd l*(rq l i-rd l*(|rq l i|+1))*y i^2 - 2*(rr l i*rd l*s (rr l i))*y i else 0)
      + (if i = 0 then -5.1*r0^2*y i^2 else 0) + ∑ p ∈ range 3, if i = rnode l p then rlam l p*y i^2-2*c (npr l+p)*y i else 0) := sc fun i hi => by
    --> i : ℕ;  hi : i < rn l + 1
    --> ⊢ rK l i * (y (i + 1) - y i) ^ 2 + rW l i * y i ^ 2 - (2 * ∑ p ∈ range (npr l + 3), c p * rG l p i) * y i = ((if i < rn l then rK l i * (y (i + 1) - y i) ^ 2 + rr l i * rd l * (rq l i - rd l * (|rq l i| + 1)) * y i ^ 2 - 2 * (rr l i * rd l * s (rr l i)) * y i else 0) + if i = 0 then -5.1 * r0 ^ 2 * y i ^ 2 else 0) + ∑ p ∈ range 3, if i = rnode l p then rlam l p * y i ^ 2 - 2 * c (npr l + p) * y i else 0
    have : ∑ p ∈ range (npr l), c p*rG l p i = (if i < rn l then rr l i*rd l else 0)*s (rr l i) := by
      rw [mul_sum]; /-> ⊢ ∑ p ∈ range (npr l), c p * rG l p i = ∑ i_1 ∈ range (npr l), … * (c i_1 * rs l i_1 (rr l i)) -/ exact sc fun p hp => by rw [rG, if_pos hp]; /-> p : ℕ;  hp : p < npr l  ⊢ (c p * if i < rn l then rr l i * rd l * rs l p (rr l i) else 0) = … * (c p * rs l p (rr l i)) -/ split_ifs <;> ring
    rw [sum_range_add, this]
    --> ⊢ … - 2 * ((if i < rn l then rr l i * rd l else 0) * s (rr l i) + ∑ x ∈ range 3, c (npr l + x) * rG l (npr l + x) i) * y i = …
    simp only [rG, Nat.add_sub_cancel_left, not_lt.2 (Nat.le_add_right _ _), if_false, rW, rr0, sum_range_succ, sum_range_zero, rK]
    split_ifs <;> ring
  rw [E, sum_add_distrib, sum_add_distrib, sum_comm, sum_range_succ (fun i => if i < rn l then _ else _), sc (n := rn l) fun i hi => if_pos hi,
    sc (n := 3) fun p hp => (sum_ite_eq' _ _ _).trans (if_pos (mem_range.2 (nd p hp))), sum_ite_eq', K0, if_neg (lt_irrefl _), if_pos (by simp)] at B
  --> B : (0 - 0 ^ 2 / rD l (rn l)) * y (rn l + 1) ^ 2 - 2 * (0 / rD l (rn l) * …) * y (rn l + 1) - … ≤ ∑ i ∈ range (rn l), (rK l i * (y (i + 1) - y i) ^ 2 + rr l i * rd l * (rq l i - rd l * (|rq l i| + 1)) * y i ^ 2 - 2 * (rr l i * rd l * s (rr l i)) * y i) + 0 + -5.1 * r0 ^ 2 * y 0 ^ 2 + ∑ i ∈ range 3, (rlam l i * y (rnode l i) ^ 2 - 2 * c (npr l + i) * y (rnode l i))
  have QA : quad (npr l+3) (rA l) c = ∑ i ∈ range (rn l+1), (∑ p ∈ range (npr l+3), c p*rB l i p)^2/rD l i + rd l*quad (npr l) (rN l) c := by
    unfold rA; rw [quad_add, quad_sum, quad_mul]; congr 1
    --> ⊢ ∑ a ∈ range (rn l + 1), quad (npr l + 3) (fun p q => rB l a p * rB l a q / rD l a) c = …
    · refine sc fun i _ => ?_; simp only [quad_sq, quad, sum_div]; /-> i : ℕ;  x✝ : i < rn l + 1  ⊢ ∑ x ∈ range (npr l + 3), ∑ x_1 ∈ range (npr l + 3), c x * (rB l i x * rB l i x_1 / rD l i) * c x_1 = ∑ x ∈ range (npr l + 3), ∑ i_1 ∈ range (npr l + 3), c x * (rB l i x * rB l i i_1) * c i_1 / rD l i -/ sring
    --> ⊢ rd l * quad (npr l + 3) (fun p q => if p < npr l ∧ q < npr l then rN l p q else 0) c = rd l * quad (npr l) (rN l) c
    · congr 1; /-> ⊢ quad (npr l + 3) (fun p q => if p < npr l ∧ q < npr l then rN l p q else 0) c = quad (npr l) (rN l) c -/ simp +contextual [quad, sum_range_succ, lt]
  have QZ : quad (npr l+3) (rZ l) (fun p => if p < npr l then m p else y (rnode l (p-npr l))) = quad (npr l) (hd1 l) m + rlam l 0*y (rnode l 0)^2 + rlam l 1*y (rnode l 1)^2 + rlam l 2*y (rnode l 2)^2 := by
    have a {p} (h : p < npr l) : npr l ≠ p ∧ npr l+1 ≠ p ∧ npr l+2 ≠ p := by omega
    simp +contextual [quad, sum_range_succ, lt, rZ, a]; /-> ⊢ ∑ x ∈ range (npr l), ∑ x_1 ∈ range (npr l), m x * hd1 l x x_1 * m x_1 + y (rnode l 0) * rlam l 0 * y (rnode l 0) + y (rnode l 1) * rlam l 1 * y (rnode l 1) + y (rnode l 2) * rlam l 2 * y (rnode l 2) = ∑ x ∈ range (npr l), ∑ x_1 ∈ range (npr l), m x * hd1 l x x_1 * m x_1 + rlam l 0 * y (rnode l 0) ^ 2 + rlam l 1 * y (rnode l 1) ^ 2 + rlam l 2 * y (rnode l 2) ^ 2 -/ ring
  rw [QA, QZ, sum_range_add _ (npr l) 3, sc (g := fun p => c p*m p) fun p hp => by rw [if_pos hp]] at hc
  --> hc : quad (npr l) (hd1 l) m + rlam l 0 * y (rnode l 0) ^ 2 + rlam l 1 * y (rnode l 1) ^ 2 + rlam l 2 * y (rnode l 2) ^ 2 ≤ 2 * (∑ i ∈ range (npr l), c i * m i + ∑ x ∈ range 3, c (npr l + x) * if npr l + x < npr l then m (npr l + x) else y (rnode l (npr l + x - npr l))) - (∑ i ∈ range (rn l + 1), (∑ p ∈ range (npr l + 3), c p * rB l i p) ^ 2 / rD l i + rd l * quad (npr l) (rN l) c)
  rw [rr0] at sm
  --> sm : r0 ≤ 1e-3
  have C := core dR cR' (qf_c l) r0_pos.le sm fun x hx => qf_core hP l hx.1 (hx.2.trans sm)
  --> C : -5.1 * r0 ^ 2 * R r0 ^ 2 ≤ ∫ (r : ℝ) in 0..r0, r ^ 2 * deriv R r ^ 2 / 2 + qf l r * R r ^ 2
  rw [← intervalIntegral.integral_add_adjacent_intervals (b := r0) (by ci) (by ci)]
  --> ⊢ … ≤ (∫ (x : ℝ) in 0..r0, x ^ 2 * deriv R x ^ 2 / 2 + qf l x * R x ^ 2) + ∫ (x : ℝ) in r0..2.95, x ^ 2 * deriv R x ^ 2 / 2 + qf l x * R x ^ 2
  simp only [sum_range_succ _ 2, sum_range_succ _ 1, sum_range_one, Nat.add_sub_cancel_left, not_lt.2 (Nat.le_add_right _ _), if_false, y, rr0] at hc B
  --> hc : quad (npr l) (hd1 l) m + rlam l 0 * R (rr l (rnode l 0)) ^ 2 + rlam l 1 * R (rr l (rnode l 1)) ^ 2 + rlam l 2 * R (rr l (rnode l 2)) ^ 2 ≤ 2 * (∑ i ∈ range (npr l), c i * m i + (c (npr l + 0) * R (rr l (rnode l 0)) + c (npr l + 1) * R (rr l (rnode l 1)) + c (npr l + 2) * R (rr l (rnode l 2)))) - …
  have := mul_le_mul_of_nonneg_left N d0.le
  --> this : rd l * ∫ (r : ℝ) in r0..2.95, s r ^ 2 + (r * s' r) ^ 2 ≤ rd l * quad (npr l) (rN l) c
  change quad _ _ m ≤ _
  --> ⊢ quad (npr l) (hd1 l) m ≤ …
  linear_combination A + B + C + hc + this - 2*M
lemma radE (l) (R : ℝ → ℝ) : radialEnergy bw vin l R = ∫ r in 0..2.95, (r^2*deriv R r^2/2+qf l r*R r^2) := by
  rw [intervalIntegral.integral_of_le (by norm_num), ← Set.Ioi_inter_Iic, ← setIntegral_indicator measurableSet_Iic]
  --> ⊢ radialEnergy bw vin l R = ∫ (x : ℝ) in Set.Ioi 0, (Set.Iic 2.95).indicator (fun x => x ^ 2 * deriv R x ^ 2 / 2 + qf l x * R x ^ 2) x ∂volume
  refine setIntegral_congr_fun measurableSet_Ioi fun r (hr : 0 < r) => ?_
  --> r : ℝ;  hr : 0 < r
  --> ⊢ bw r * ((r ^ 2 * deriv R r ^ 2 + ↑l * (↑l + 1) * R r ^ 2) / 2) + r ^ 2 * vin r * R r ^ 2 = (Set.Iic 2.95).indicator … r
  simp only [vin, bw, Set.indicator, Set.mem_Iic, qf]; split_ifs; field_simp; ring; /-> h✝ : ¬r ≤ 2.95  ⊢ 0 * … + r ^ 2 * (0 * (Vs r + 0.25 * (1 - wt r) - 10 / r)) * R r ^ 2 = 0 -/ simp
def cut (r : ℝ) : ℝ := if r ∈ Set.Ioc r0 2.95 then 1 else 0
@[fun_prop] lemma cut_m : Measurable cut := Measurable.ite measurableSet_Ioc measurable_const measurable_const
lemma GS_trial {n c e} (h : ∀ i < n, 0 < e i) : Trial fun x : Space => GS n c e ‖x‖ := by
  refine Trial.sum _ fun i hi => ?_
  --> i : ℕ;  hi : i ∈ range n  ⊢ Trial fun x => c i * rexp (-e i * ‖x‖ ^ 2)
  have := h i (mem_range.1 hi); /-> this : 0 < e i -/ fun_prop (disch := positivity)
lemma lO_t (h : LI.Facts) {s} (hs : s/11 < 7) (a) : Trial (l_O s a) := by
  have : Trial fun x : Space => l_G s ‖x‖ := GS_trial fun i hi => (h.2.1 _ hs i hi).1
  exact this.mul_tempered (HH_t a)
def md (c : Space) (s a : ℕ) (x : Space) := cut ‖x-c‖ * l_O s a (x-c)
lemma md_r (h : LI.Facts) {s} (hs : s/11 < 7) (a c) : Rapid (md c s a) := by
  have := lO_t h hs a
  --> this : Trial (l_O s a)
  have s : Slow fun x : Space => cut ‖x-c‖ := Slow.of_bounded (by fun_prop) 1 fun x => by unfold cut; /-> x : Space  ⊢ |if ‖x - c‖ ∈ Set.Ioc r0 2.95 then 1 else 0| ≤ 1 -/ split_ifs <;> simp
  --> ⊢ Rapid (md c s✝ a)
  exact Rapid.slow_mul (by fun_prop) s
lemma one_body (h : One.Facts) (hP : Pot.Facts) (hL : LI.Facts) (c) {u : Space → ℝ} (hu : Test u) :
    ∑ a ∈ range 49, quad (npr (hl a)) (hd1 (hl a)) (fun i => ∫ x, md c (11*hl a+i) a x * u x) ≤ ∫ x, bw ‖x-c‖ * (gradSq u x/2) + vin ‖x-c‖ * u x^2 := by
  have li {f : ℝ → ℝ} (h : Continuous f) : LocallyIntegrable fun r => bw r * f r := by
    rw [show (fun r => bw r*f r) = (Set.Iic 2.95).indicator f by ext r; simp [bw, Set.indicator]]; /-> ⊢ LocallyIntegrable ((Set.Iic 2.95).indicator f) volume -/ exact h.locallyIntegrable.indicator measurableSet_Iic
  refine le_trans ?_ (sum_radialEnergy_le c 7 hu (fun r _ => bw0 r) (by simpa using li (continuous_const (y := 1))) ?_ bw_m (by unfold vin; fun_prop) fun R _ => ?_)
  --> ⊢ … ≤ ∑ l ∈ range 7, ∑ m ∈ Icc (-↑l) ↑l, radialEnergy bw vin l (partialWave c l m u)
  · rw [sum49]; refine sl fun a ha => ?_
    --> a : ℕ;  ha : a < 49
    --> ⊢ (quad (npr (hl a)) (hd1 (hl a)) …) ≤ radialEnergy bw vin (hl a) (partialWave c (hl a) (hm a) u)
    have l7 := hl_lt a ha
    --> l7 : hl a < 7
    rw [radE]; refine le_trans (le_of_eq ?_) (radial h hP hL l7 (test_partialWave hu _ _ _))
    --> ⊢ … = quad (npr (hl a)) (hd1 (hl a)) fun p => ∫ (r : ℝ) in r0..2.95, rs (hl a) p r * partialWave c (hl a) (hm a) u r
    have this (i) (hi : i < npr (hl a)) : ∫ x, md c (11*hl a+i) a x * u x = ∫ r in r0..2.95, rs (hl a) i r * partialWave c (hl a) (hm a) u r := by
      have := md_r hL (s := 11*hl a+i) (by rwa [(l_dm l7 hi).1]) a c
      --> this : Rapid (md c (11 * hl a + i) a)
      have I : Integrable fun x => md c (11*hl a+i) a x * u x := by fun_prop
      have e (x) : md c (11*hl a+i) a x = _ := (mul_assoc _ _ _).symm.trans (HH_th ha (fun r => cut r * l_G (11*hl a+i) r) (x-c))
      --> e : ∀ (x : Space), md c (11 * hl a + i) a x = timesHarmonic (fun r => r ^ hl a * (cut r * l_G (11 * hl a + i) r)) (hl a) (hm a) (x - c)
      simp only [e] at I ⊢
      --> I : Integrable (fun x => timesHarmonic (fun r => r ^ hl a * (cut r * l_G (11 * hl a + i) r)) (hl a) (hm a) (x - c) * u x) volume
      --> ⊢ ∫ (x : Space), timesHarmonic (fun r => r ^ hl a * (cut r * l_G (11 * hl a + i) r)) (hl a) (hm a) (x - c) * u x = …
      rw [integral_timesHarmonic_mul c I, intervalIntegral.integral_of_le r0_le, ← Set.inter_eq_right.2 (show Set.Ioc r0 2.95 ⊆ Set.Ioi 0 from fun x h => r0_pos.trans h.1), ← setIntegral_indicator measurableSet_Ioc]
      --> ⊢ ∫ (r : ℝ) in Set.Ioi 0, r ^ 2 * (… * partialWave c (hl a) (hm a) u r) = ∫ (x : ℝ) in Set.Ioi 0, (Set.Ioc r0 2.95).indicator (fun x => rs (hl a) i x * partialWave c (hl a) (hm a) u x) x ∂volume
      congr 1; ext r; simp only [cut, Set.indicator, rs, l_G, GS, (l_dm l7 hi).1]; /-> r : ℝ  ⊢ r ^ 2 * (r ^ hl a * ((if r ∈ Set.Ioc r0 2.95 then 1 else 0) * ∑ x ∈ range (npr (hl a)), l_c (11 * hl a + i) x * rexp (-l_e (hl a) x * r ^ 2)) * partialWave c (hl a) (hm a) u r) = if r ∈ Set.Ioc r0 2.95 then (r ^ (hl a + 2) * ∑ x ∈ range (npr (hl a)), l_c (11 * hl a + i) x * rexp (-l_e (hl a) x * r ^ 2)) * partialWave c (hl a) (hm a) u r else 0 -/ split_ifs <;> ring
    exact sc fun i hi => sc fun j hj => by simp only [this i hi, this j hj]
  --> ⊢ LocallyIntegrable (fun r => r ^ 2 * vin r) volume
  · convert li (qf_c 0) using 2 with r; by_cases z : r = 0; simp [z, qf]; simp only [vin, qf]; field_simp; /-> r : ℝ;  z : ¬r = 0  ⊢ r * bw r * (r * (Vs r + 0.25 * (1 - wt r)) - 10) * 2 = bw r * (↑0 * (↑0 + 1) + r ^ 2 * (Vs r + 0.25 * (1 - wt r)) * 2 - r * 10 * 2) -/ ring
  --> R : ℝ → ℝ;  x✝ : Test R  ⊢ 0 ≤ radialEnergy bw vin 7 R
  · rw [radE]; refine intervalIntegral.integral_nonneg (by norm_num) fun r hr => ?_
    --> r : ℝ;  hr : r ∈ Set.Icc 0 2.95  ⊢ 0 ≤ r ^ 2 * deriv R r ^ 2 / 2 + qf 7 r * R r ^ 2
    obtain ⟨n0,sm,nd,pos⟩ := h.1 0 (by omega)
    --> n0 : 0 < rn 0;  sm : rr 0 0 ≤ 1e-3;  nd : ∀ p < 3, rnode 0 p < rn 0 + 1
    --> pos : ∀ i < rn 0 + 1, 0 < rD 0 i ∧ 0 ≤ rK 0 i ∧ -28 ≤ rq 0 i
    have : -28 ≤ qf 0 r := by
      rcases le_total r (rr 0 0) with k|k
      --> k : r ≤ rr 0 0
      · linarith [qf_core hP 0 hr.1 (k.trans sm)]
      --> k : rr 0 0 ≤ r
      obtain ⟨i,hi,m⟩ := exists_mesh_cell (rr 0) n0 ⟨k, (rr_n n0).symm ▸ hr.2⟩
      --> i : ℕ;  hi : i < rn 0;  m : r ∈ Set.Icc (rr 0 i) (rr 0 (i + 1))
      exact (pos i (by omega)).2.2.trans (rq_le hi m)
    have : 0 ≤ qf 7 r := by unfold qf at *; push_cast at *; /-> this : -28 ≤ 0 * (0 + 1) / 2 + r ^ 2 * (Vs r + 0.25 * (1 - wt r)) - 10 * r  ⊢ 0 ≤ 7 * (7 + 1) / 2 + r ^ 2 * (Vs r + 0.25 * (1 - wt r)) - 10 * r -/ linarith
    positivity
end
end

-- Module Rep
section
noncomputable section
open QM Numerics Finset
open SpinOrbitals (δ)
abbrev T4 := ℕ → ℕ → ℕ → ℕ → ℝ
def S2 (O : Finset ℕ) (f : ℕ → ℕ → ℝ) := ∑ p ∈ O, ∑ q ∈ O, f p q
def S4 (O : Finset ℕ) (f : T4) := ∑ p ∈ O, ∑ q ∈ O, ∑ r ∈ O, ∑ s ∈ O, f p q r s
def KG0 (g : ℕ → ℕ → ℝ) (G : T4) : T4 := fun p q r s => δ q s*g p r + G p s q r
def KG1 (g : ℕ → ℕ → ℝ) (G : T4) : T4 := fun p q r s => 1.5*(δ q s*g p r) - G p s r q - G p s q r/2
def KQ (g : ℕ → ℕ → ℝ) (G : T4) : T4 := fun p q r s => 4*(δ p r*δ q s) - 2*(δ p s*δ q r) - 2*(δ p r*g q s) - 2*(δ q s*g p r) + δ p s*g q r + δ q r*g p s + G p q r s
structure Rdm (O : Finset ℕ) (g : ℕ → ℕ → ℝ) (G : T4) : Prop where
  ex : ∀ p q r s, G p q r s = G q p s r
  bd : ∀ p q r s, |G p q r s| ≤ 4
  sy : ∀ p q, g p q = g q p
  pos : ∀ n, psd n g
  le2 : ∀ n, psd n fun p q => 2*δ p q - g p q
  g0 : ∀ (u : ℕ → ℕ → ℝ) (z : ℝ), 0 ≤ S4 O (fun p q r s => u p q*u r s*KG0 g G p q r s) + 2*S2 O (fun p q => z*u p q*g p q) + z^2
  g1 : ∀ u : ℕ → ℕ → ℝ, 0 ≤ S4 O fun p q r s => u p q*u r s*KG1 g G p q r s
  qq : ∀ u : ℕ → ℕ → ℝ, 0 ≤ S4 O fun p q r s => u p q*u r s*KQ g G p q r s
lemma gram4 (O) (u : ℕ → ℕ → ℝ) (v : ℕ → ℕ → Fock) : S4 O (fun p q r s => u p q*u r s*inner ℝ (v p q) (v r s)) =
    inner ℝ (∑ p ∈ O, ∑ q ∈ O, u p q • v p q) (∑ p ∈ O, ∑ q ∈ O, u p q • v p q) := by
  simp only [sum_inner]; simp only [inner_sum, real_inner_smul_left, real_inner_smul_right, S4]; /-> ⊢ ∑ x ∈ O, ∑ x_1 ∈ O, ∑ x_2 ∈ O, ∑ x_3 ∈ O, u x x_1 * u x_2 x_3 * inner ℝ (v x x_1) (v x_2 x_3) = ∑ x ∈ O, ∑ x_1 ∈ O, ∑ x_2 ∈ O, ∑ x_3 ∈ O, u x_2 x_3 * (u x x_1 * inner ℝ (v x x_1) (v x_2 x_3)) -/ sring
lemma rdm_of {σ n} (m : SpinOrbitals σ n) (O) : Rdm O (fun p q => ∑ a ∈ range 2, m.γ (2*p+a) (2*q+a))
    (fun p q r s => ∑ a ∈ range 2, ∑ b ∈ range 2, m.Γ (2*p+a) (2*q+b) (2*r+a) (2*s+b)) := by
  have d (p q a b : ℕ) (ha : a < 2) (hb : b < 2) : δ (2*p+a) (2*q+b) = if a = b then δ p q else 0 := by unfold δ; /-> ⊢ (if 2 * p + a = 2 * q + b then 1 else 0) = if a = b then if p = q then 1 else 0 else 0 -/ grind
  have d0 (p q) := d p q 0 0 (by omega) (by omega); have d1 (p q) := d p q 0 1 (by omega) (by omega)
  --> d0 : ∀ (p q : ℕ), δ (2 * p + 0) (2 * q + 0) = if 0 = 0 then δ p q else 0
  --> d1 : ∀ (p q : ℕ), δ (2 * p + 0) (2 * q + 1) = if 0 = 1 then δ p q else 0
  have d2 (p q) := d p q 1 0 (by omega) (by omega); have d3 (p q) := d p q 1 1 (by omega) (by omega)
  --> d2 : ∀ (p q : ℕ), δ (2 * p + 1) (2 * q + 0) = if 1 = 0 then δ p q else 0
  --> d3 : ∀ (p q : ℕ), δ (2 * p + 1) (2 * q + 1) = if 1 = 1 then δ p q else 0
  simp only [if_true, zero_ne_one, one_ne_zero, if_false] at d0 d1 d2 d3
  --> d0 : ∀ (p q : ℕ), δ (2 * p + 0) (2 * q + 0) = δ p q;  d1 : ∀ (p q : ℕ), δ (2 * p + 0) (2 * q + 1) = 0
  --> d2 : ∀ (p q : ℕ), δ (2 * p + 1) (2 * q + 0) = 0;  d3 : ∀ (p q : ℕ), δ (2 * p + 1) (2 * q + 1) = δ p q
  have s2 (f : ℕ → ℝ) : ∑ a ∈ range 2, f a = f 0+f 1 := by simp [sum_range_succ]
  have P (u v) := (gram4 O u v).symm ▸ real_inner_self_nonneg
  --> P : ∀ (u : ℕ → ℕ → ℝ) (v : ℕ → ℕ → Fock), 0 ≤ S4 O fun p q r s => u p q * u r s * inner ℝ (v p q) (v r s)
  have sw (p q r s a b) : m.Γ (2*p+a) (2*q+b) (2*r+b) (2*s+a) = -m.Γ (2*p+a) (2*q+b) (2*s+a) (2*r+b) := by rw [m.Γ_swap_right]
  let T (a b p q) := m.c (2*q+b) (m.a (2*p+a) m.Ψ)
  constructor
  --> ⊢ ∀ (p q r s : ℕ), … = ∑ a ∈ range 2, ∑ b ∈ range 2, m.Γ (2 * q + a) (2 * p + b) (2 * s + a) (2 * r + b)
  · intro p q r s; rw [sum_comm]; /-> p q r s : ℕ  ⊢ ∑ y ∈ range 2, ∑ x ∈ range 2, m.Γ (2 * p + x) (2 * q + y) (2 * r + x) (2 * s + y) = … -/ exact sc fun _ _ => sc fun _ _ => by rw [m.Γ_swap_left, m.Γ_swap_right, neg_neg]
  --> ⊢ ∀ (p q r s : ℕ), |∑ a ∈ range 2, ∑ b ∈ range 2, m.Γ (2 * p + a) (2 * q + b) (2 * r + a) (2 * s + b)| ≤ 4
  · have A (p u) : inner ℝ (m.a p u) (m.a p u) ≤ inner ℝ u u := by
      have := real_inner_self_nonneg (x := m.c p u); rw [m.inner_c, δ, if_pos rfl] at this; /-> this : 0 ≤ 1 * inner ℝ u u - inner ℝ ((m.a p) u) ((m.a p) u) -/ linarith
    have B (p q r s) : |m.Γ p q r s| ≤ 1 := abs_le_one_iff_mul_self_le_one.2 ((real_inner_mul_inner_self_le _ _).trans
      (mul_le_one₀ ((A _ _).trans ((A _ _).trans m.normal.le)) real_inner_self_nonneg ((A _ _).trans ((A _ _).trans m.normal.le))))
    intro p q r s
    --> p q r s : ℕ
    exact ((abs_sum_le_sum_abs _ _).trans (sl fun _ _ => (abs_sum_le_sum_abs _ _).trans (sl fun _ _ => B _ _ _ _))).trans (by norm_num)
  --> ⊢ ∀ (p q : ℕ), ∑ a ∈ range 2, m.γ (2 * p + a) (2 * q + a) = ∑ a ∈ range 2, m.γ (2 * q + a) (2 * p + a)
  · exact fun p q => sc fun _ _ => m.γ_comm _ _
  --> ⊢ ∀ (n_1 : ℕ), psd n_1 fun p q => ∑ a ∈ range 2, m.γ (2 * p + a) (2 * q + a)
  · intro n; simp only [s2]; /-> m : SpinOrbitals σ n✝;  n : ℕ  ⊢ psd n fun p q => m.γ (2 * p + 0) (2 * q + 0) + m.γ (2 * p + 1) (2 * q + 1) -/ exact psd_add (Fock.psd_inner n fun p => m.a (2*p+0) m.Ψ) (Fock.psd_inner n fun p => m.a (2*p+1) m.Ψ)
  --> ⊢ ∀ (n_1 : ℕ), psd n_1 fun p q => 2 * δ p q - ∑ a ∈ range 2, m.γ (2 * p + a) (2 * q + a)
  · intro n; refine psd_congr (psd_add (Fock.psd_inner n fun p => m.c (2*p+0) m.Ψ) (Fock.psd_inner n fun p => m.c (2*p+1) m.Ψ)) fun p _ q _ => ?_
    --> m : SpinOrbitals σ n✝;  n p : ℕ;  x✝¹ : p < n;  q : ℕ;  x✝ : q < n
    --> ⊢ inner ℝ ((m.c (2 * p + 0)) m.Ψ) ((m.c (2 * q + 0)) m.Ψ) + inner ℝ ((m.c (2 * p + 1)) m.Ψ) ((m.c (2 * q + 1)) m.Ψ) = …
    simp only [s2, m.inner_c, m.normal, d0, d3, m.γ_comm (2*p+_)]; simp only [SpinOrbitals.γ]; /-> ⊢ δ p q * 1 - inner ℝ ((m.a (2 * q + 0)) m.Ψ) ((m.a (2 * p + 0)) m.Ψ) + (δ p q * 1 - inner ℝ ((m.a (2 * q + 1)) m.Ψ) ((m.a (2 * p + 1)) m.Ψ)) = 2 * δ p q - (inner ℝ ((m.a (2 * q + 0)) m.Ψ) ((m.a (2 * p + 0)) m.Ψ) + inner ℝ ((m.a (2 * q + 1)) m.Ψ) ((m.a (2 * p + 1)) m.Ψ)) -/ ring
  --> ⊢ ∀ (u : ℕ → ℕ → ℝ) (z : ℝ), 0 ≤ ((S4 O fun p q r s => u p q * u r s * KG0 … (fun p q r s => …) p q r s) + 2 * S2 O fun p q => z * u p q * ∑ a ∈ range 2, m.γ (2 * p + a) (2 * q + a)) + z ^ 2
  · intro u z
    --> u : ℕ → ℕ → ℝ;  z : ℝ
    refine (real_inner_self_nonneg (x := ∑ p ∈ O, ∑ q ∈ O, u p q • (T 0 0 p q+T 1 1 p q) + z • m.Ψ)).trans_eq ?_
    --> ⊢ inner ℝ (∑ p ∈ O, ∑ q ∈ O, u p q • (T 0 0 p q + T 1 1 p q) + z • m.Ψ) (∑ p ∈ O, ∑ q ∈ O, u p q • (T 0 0 p q + T 1 1 p q) + z • m.Ψ) = …
    rw [real_inner_add_add_self, ← gram4]; congr 1; congr 2
    --> ⊢ (fun p q r s => u p q * u r s * inner ℝ (T 0 0 p q + T 1 1 p q) (T 0 0 r s + T 1 1 r s)) = …
    · ext p q r s; simp only [T, inner_add_left, inner_add_right, m.G, d0,d1,d2,d3, KG0, s2, sw p s r q]; /-> p q r s : ℕ  ⊢ (long) -/ ring
    --> ⊢ inner ℝ (∑ p ∈ O, …) (z • m.Ψ) = …
    · simp only [sum_inner, S2, real_inner_smul_left, real_inner_smul_right, T, inner_add_left, m.adjoint, s2, SpinOrbitals.γ]; /-> ⊢ ∑ x ∈ O, ∑ x_1 ∈ O, z * (u x x_1 * (inner ℝ ((m.a (2 * x + 0)) m.Ψ) ((m.a (2 * x_1 + 0)) m.Ψ) + inner ℝ ((m.a (2 * x + 1)) m.Ψ) ((m.a (2 * x_1 + 1)) m.Ψ))) = ∑ x ∈ O, ∑ x_1 ∈ O, z * u x x_1 * (inner ℝ ((m.a (2 * x + 0)) m.Ψ) ((m.a (2 * x_1 + 0)) m.Ψ) + inner ℝ ((m.a (2 * x + 1)) m.Ψ) ((m.a (2 * x_1 + 1)) m.Ψ)) -/ simp only [← mul_assoc] <;> sring
    --> ⊢ inner ℝ (z • m.Ψ) (z • m.Ψ) = z ^ 2
    · rw [real_inner_smul_left, real_inner_smul_right, m.normal]; /-> ⊢ z * (z * 1) = z ^ 2 -/ ring
  --> ⊢ ∀ (u : ℕ → ℕ → ℝ), 0 ≤ S4 O fun p q r s => u p q * u r s * KG1 … (fun p q r s => …) p q r s
  · intro u
    --> u : ℕ → ℕ → ℝ
    refine (add_nonneg (add_nonneg (P u (T 0 1)) (P u (T 1 0))) (div_nonneg (P u fun p q => T 0 0 p q-T 1 1 p q) zero_le_two)).trans_eq ?_
    --> ⊢ ((S4 O fun p q r s => u p q * u r s * inner ℝ (T 0 1 p q) (T 0 1 r s)) + S4 O fun p q r s => u p q * u r s * inner ℝ (T 1 0 p q) (T 1 0 r s)) + (S4 O fun p q r s => u p q * u r s * inner ℝ ((fun p q => T 0 0 p q - T 1 1 p q) p q) ((fun p q => T 0 0 p q - T 1 1 p q) r s)) / 2 = …
    simp only [S4, sum_div, ← sum_add_distrib]; congr! 4 with p _ q _ r _ s _
    --> p : ℕ;  a✝³ : p ∈ O;  q : ℕ;  a✝² : q ∈ O;  r : ℕ;  a✝¹ : r ∈ O;  s : ℕ;  a✝ : s ∈ O
    --> ⊢ … + … + u p q * u r s * inner ℝ (T 0 0 p q - T 1 1 p q) (T 0 0 r s - T 1 1 r s) / 2 = …
    simp only [T, inner_sub_left, inner_sub_right, m.G, d0,d1,d2,d3, KG1, s2, sw p s r q]; ring
  --> ⊢ ∀ (u : ℕ → ℕ → ℝ), 0 ≤ S4 O fun p q r s => u p q * u r s * KQ … (fun p q r s => …) p q r s
  · intro u
    --> u : ℕ → ℕ → ℝ
    have Q (a b) := P u fun p q => m.c (2*p+a) (m.c (2*q+b) m.Ψ)
    --> Q : ∀ (a b : ℕ), 0 ≤ S4 O fun p q r s => u p q * u r s * inner ℝ ((fun p q => (m.c (2 * p + a)) ((m.c (2 * q + b)) m.Ψ)) p q) ((fun p q => (m.c (2 * p + a)) ((m.c (2 * q + b)) m.Ψ)) r s)
    refine (add_nonneg (add_nonneg (Q 0 0) (Q 0 1)) (add_nonneg (Q 1 0) (Q 1 1))).trans_eq ?_
    simp only [S4, ← sum_add_distrib]; congr! 4 with p _ q _ r _ s _
    --> p : ℕ;  a✝³ : p ∈ O;  q : ℕ;  a✝² : q ∈ O;  r : ℕ;  a✝¹ : r ∈ O;  s : ℕ;  a✝ : s ∈ O  ⊢ (long)
    simp only [m.Q, d0,d1,d2,d3, KQ, s2, m.γ_comm (2*s+_), m.γ_comm (2*r+_), m.Γ_comm (2*r+_)]; ring
def PosK (O : Finset ℕ) (K : T4) := ∀ u : ℕ → ℕ → ℝ, 0 ≤ S4 O fun p q r s => u p q*u r s*K p q r s
lemma sum_dm (n m : ℕ) (f : ℕ → ℝ) : ∑ p ∈ range (n*m), f p = ∑ i ∈ range n, ∑ j ∈ range m, f (m*i+j) := by
  rw [← sum_range_div_mod]; simp only [Nat.div_add_mod]
lemma ex_rdm {ψ : Config 130 → ℝ} (hP : Pauli 65 ψ) (hψ : Rapid ψ) (nm : ∫ x, ψ x^2 = 1) (O) {n} {f : ℕ → Space → ℝ} (hf : ∀ p < n, Rapid (f p))
    (h : psd n fun p q => δ p q - ∫ y, f p y*f q y) : ∃ g G, Rdm O g G ∧ (∀ p < n, ∀ q < n, g p q = ∑ i, rdm₁ ψ i (f p) (f q)) ∧
    ∀ p < n, ∀ q < n, ∀ r < n, ∀ s < n, G p q r s = ∑ a ∈ range 2, ∑ b ∈ range 2, spinRdm₂ 65 ψ a b (f p) (f q) (f r) (f s) := by
  obtain ⟨m,A,B⟩ := exists_spinOrbitals (n := 2*n) (· % 2) (f := fun p => f (p/2)) (by omega) hP hψ nm (fun p _ => hf _ (by omega))
    (psd_congr (psd_of_blocks (m := 2) (size := fun _ => n) (fun _ _ => h) (· % 2) (· / 2) (by intro i _; omega)) fun p _ q _ => by
      --> p : ℕ;  x✝¹ : p < 2 * n;  q : ℕ;  x✝ : q < 2 * n
      --> ⊢ (if p % 2 = q % 2 then δ (p / 2) (q / 2) - ∫ (y : Space), f (p / 2) y * f (q / 2) y else 0) = δ p q - δ (p % 2) (q % 2) * ∫ (y : Space), f (p / 2) y * f (q / 2) y
      unfold δ; /-> ⊢ (if p % 2 = q % 2 then (if p / 2 = q / 2 then 1 else 0) - … else 0) = (if p = q then 1 else 0) - (if p % 2 = q % 2 then 1 else 0) * … -/ split_ifs <;> first | omega | simp)
  --> m : SpinOrbitals (fun x => x % 2) (spinCount 130 65)
  --> A : ∀ p < 2 * n, ∀ q < 2 * n, p % 2 = q % 2 → m.γ p q = spinRdm₁ 65 ψ (p % 2) (f (p / 2)) (f (q / 2))
  --> B : ∀ p < 2 * n, ∀ q < 2 * n, ∀ r < 2 * n, ∀ s < 2 * n, p % 2 = r % 2 → q % 2 = s % 2 → m.Γ p q r s = spinRdm₂ 65 ψ (p % 2) (q % 2) (f (p / 2)) (f (q / 2)) (f (r / 2)) (f (s / 2))
  have e (p) {a} (h : a < 2) : (2*p+a)%2 = a ∧ (2*p+a)/2 = p := by omega
  refine ⟨_,_,rdm_of m O, fun p _ q _ => ?_, fun p _ q _ r _ s _ => sc fun a ha => sc fun b hb => ?_⟩
  --> p : ℕ;  x✝¹ : p < n;  q : ℕ;  x✝ : q < n
  --> ⊢ ∑ a ∈ range 2, m.γ (2 * p + a) (2 * q + a) = ∑ i, rdm₁ ψ i (f p) (f q)
  · rw [sum_by_spin 65]; refine sc fun a ha => ?_
    --> a : ℕ;  ha : a < 2  ⊢ m.γ (2 * p + a) (2 * q + a) = ∑ i with spin 65 i = a, rdm₁ ψ i (f p) (f q)
    rw [A _ (by omega) _ (by omega) (by omega)]; /-> ⊢ spinRdm₁ 65 ψ ((2 * p + a) % 2) (f ((2 * p + a) / 2)) (f ((2 * q + a) / 2)) = … -/ simp only [e _ ha, spinRdm₁]
  --> p : ℕ;  x✝³ : p < n;  q : ℕ;  x✝² : q < n;  r : ℕ;  x✝¹ : r < n;  s : ℕ;  x✝ : s < n;  a : ℕ
  --> ha : a < 2;  b : ℕ;  hb : b < 2
  --> ⊢ m.Γ (2 * p + a) (2 * q + b) (2 * r + a) (2 * s + b) = spinRdm₂ 65 ψ a b (f p) (f q) (f r) (f s)
  · rw [B _ (by omega) _ (by omega) _ (by omega) _ (by omega) (by omega) (by omega)]; /-> ⊢ spinRdm₂ 65 ψ ((2 * p + a) % 2) ((2 * q + b) % 2) (f ((2 * p + a) / 2)) (f ((2 * q + b) / 2)) (f ((2 * r + a) / 2)) (f ((2 * s + b) / 2)) = … -/ simp only [e _ ha, e _ hb]
section
variable {O : Finset ℕ} (f : T4)
lemma S4_12 : S4 O f = S4 O fun p q r s => f q p r s := sum_comm
lemma S4_23 : S4 O f = S4 O fun p q r s => f p r q s := sum_congr rfl fun _ _ => sum_comm
lemma S4_34 : S4 O f = S4 O fun p q r s => f p q s r := sum_congr rfl fun _ _ => sum_congr rfl fun _ _ => sum_comm
lemma S4_sum {ι} (t : Finset ι) (f : ι → T4) : S4 O (fun p q r s => ∑ i ∈ t, f i p q r s) = ∑ i ∈ t, S4 O (f i) :=
  sum_at fun _ _ => sum_at fun _ _ => sum_at fun _ _ => sum_comm
lemma S2_sum {ι} (t : Finset ι) (f : ι → ℕ → ℕ → ℝ) : S2 O (fun p q => ∑ i ∈ t, f i p q) = ∑ i ∈ t, S2 O (f i) := sum_at fun _ _ => sum_comm
lemma S4_le {f g : T4} (h : ∀ p ∈ O, ∀ q ∈ O, ∀ r ∈ O, ∀ s ∈ O, f p q r s ≤ g p q r s) : S4 O f ≤ S4 O g := by
  unfold S4; gcongr with p a q b r c s d; /-> p : ℕ;  a : p ∈ O;  q : ℕ;  b : q ∈ O;  r : ℕ;  c : r ∈ O;  s : ℕ;  d : s ∈ O  ⊢ f p q r s ≤ g p q r s -/ exact h p a q b r c s d
lemma S4_add (g : T4) : S4 O (fun p q r s => f p q r s+g p q r s) = S4 O f+S4 O g := by simp only [S4, sum_add_distrib]
lemma S4_sq (u : ℕ → ℕ → ℝ) : S4 O (fun p q r s => u p q*u r s) = S2 O u^2 := by simp only [S4,S2,← mul_sum,← sum_mul,sq]
lemma collect {g G} (h : Rdm O g G) (A B Q : T4) :
  S4 O (fun p q r s => A p q r s*KG0 g G p q r s) + S4 O (fun p q r s => B p q r s*KG1 g G p q r s) + S4 O (fun p q r s => Q p q r s*KQ g G p q r s) =
  S2 O (fun p q => 4*Q p q p q-2*Q p q q p) + S2 O (fun p r => (∑ q ∈ O, (A p q r q+1.5*B p q r q-2*Q p q r q-2*Q q p q r+Q q p r q+Q p q q r))*g p r) +
  S4 O (fun p q r s => (A p r s q-B p r s q/2+(A q s r p-B q s r p/2)-B p s r q-B q r s p+2*Q p q r s)*G p q r s)/2 := by
  have X (C : T4) : S4 O (fun p q r s => C p q r s*G p q r s) = S4 O (fun p q r s => C q p s r*G p q r s) := by
    rw [S4_12, S4_34]; congr 1; ext p q r s; /-> p q r s : ℕ  ⊢ C q p s r * G q p s r = C q p s r * G p q r s -/ rw [h.ex]
  have a (C : T4) : S4 O (fun p q r s => C p q r s*G p s q r) = S4 O (fun p q r s => C p r s q*G p q r s) := by rw [S4_34, S4_23]
  have b (C : T4) : S4 O (fun p q r s => C p q r s*G p s r q) = S4 O (fun p q r s => C p s r q*G p q r s) := by rw [S4_34, S4_23, S4_34]
  have c (C : T4) : S4 O (fun p q r s => C p q r s*(δ q s*g p r)) = S2 O fun p r => (∑ q ∈ O, C p q r q)*g p r := by
    rw [S4_23]; /-> ⊢ (S4 O fun p q r s => C p r q s * (δ r s * g p q)) = S2 O fun p r => (∑ q ∈ O, C p q r q) * g p r -/ simp +contextual [S4,S2,δ,sum_mul]
  have d : S4 O (fun p q r s => Q p q r s*(δ p r*g q s)) = S2 O fun p r => (∑ q ∈ O, Q q p q r)*g p r := by rw [S4_12,S4_34,c]
  have e : S4 O (fun p q r s => Q p q r s*(δ p s*g q r)) = S2 O fun p r => (∑ q ∈ O, Q q p r q)*g p r := by rw [S4_12,c]
  have f : S4 O (fun p q r s => Q p q r s*(δ q r*g p s)) = S2 O fun p r => (∑ q ∈ O, Q p q q r)*g p r := by rw [S4_34,c]
  have i : S4 O (fun p q r s => Q p q r s*(δ p r*δ q s)) = S2 O fun p q => Q p q p q := by simp +contextual [S4,S2,δ]
  have j : S4 O (fun p q r s => Q p q r s*(δ p s*δ q r)) = S2 O fun p q => Q p q q p := by simp +contextual [S4,S2,δ]
  linear_combination (norm := skip) a A - a B/2 - b B + X (fun p q r s => A p r s q-B p r s q/2-B p s r q)/2 + c A + 1.5*c B - 2*c Q - 2*d + e + f + 4*i - 2*j
  simp only [S4,S2,KG0,KG1,KQ,mul_add,mul_sub,add_mul,sub_mul,sum_add_distrib,sum_sub_distrib,mul_left_comm _ (1.5:ℝ),mul_left_comm _ (2:ℝ),mul_left_comm _ (4:ℝ),mul_assoc,div_mul_eq_mul_div,← mul_div_assoc,← sum_div,← mul_sum]
  ring
end
end
end

-- Module Sos
def Sos.Facts : Prop :=
  (∀ «p» : ℕ, «p» < (49 : ℕ) → (∀ «q» : ℕ, «q» < (49 : ℕ) → (∀ «r» : ℕ, «r» < (49 : ℕ) → (∀ «s» : ℕ, «s» < (49 : ℕ) → ((Numerics.«rerr» «p» «q» «r» «s») ≤ (0.00000000000000000000000001 : ℝ)))))) ∧
  (∀ «k» : ℕ, «k» < (3 : ℕ) → (∀ «B» : ℕ, «B» < (26 : ℕ) → (((Numerics.«rk» «k» «B») ≤ (1000 : ℕ)) ∧ (∀ «a» : ℕ, «a» < (77 : ℕ) → (∀ «b» : ℕ, «b» < (77 : ℕ) → (∀ «r» : ℕ, «r» < (Numerics.«rk» «k» «B») → ((|(Numerics.«uu» «k» «B» «r» «a» «b»)|) ≤ (100 : ℝ)))))))) ∧
  (Numerics.psd (539 : ℕ) fun «p» «q» : ℕ => ((Numerics.«oR» «p» «q») + (Numerics.«lH» «p» «q»))) ∧
  True
section
noncomputable section
open QM Numerics Finset
def OO := (range 539).filter fun p => oc p = 1
lemma npr_le (l) : npr l ≤ 11 := by unfold npr; /-> ⊢ (if l = 0 then 11 else if l = 1 then 10 else 10 - l) ≤ 11 -/ grind
lemma dm11 {l i} (h : i < npr l) (a) : (11*a+i)/11 = a ∧ (11*a+i)%11 = i := by have := npr_le l; omega
lemma mem_OO {p} : p ∈ OO ↔ p < 539 ∧ p%11 < npr (hl (p/11)) := by simp only [OO, mem_filter, mem_range, oc]; /-> ⊢ p ∈ {p ∈ range 539 | (if p % 11 < npr (hl (p / 11)) then 1 else 0) = 1} ↔ p < 539 ∧ p % 11 < npr (hl (p / 11)) -/ grind
lemma sum_pad (n) (w : ℕ → ℕ) (f : ℕ → ℝ) : ∑ p ∈ (range (n*11)).filter (fun p => p%11 < npr (w (p/11))), f p = ∑ a ∈ range n, ∑ i ∈ range (npr (w a)), f (11*a+i) := by
  rw [sum_filter, sum_dm]; refine sc fun a _ => ?_
  --> a : ℕ;  x✝ : a < n
  --> ⊢ (∑ j ∈ range 11, if (11 * a + j) % 11 < npr (w ((11 * a + j) / 11)) then f (11 * a + j) else 0) = …
  rw [← sum_filter]; congr 1; ext i; have := npr_le (w a); simp only [mem_filter, mem_range]
  --> i : ℕ;  this : npr (w a) ≤ 11
  --> ⊢ i < 11 ∧ (11 * a + i) % 11 < npr (w ((11 * a + i) / 11)) ↔ i < npr (w a)
  by_cases h : i < 11
  --> h : i < 11
  · rw [show (11*a+i)/11 = a by omega]; /-> ⊢ i < 11 ∧ (11 * a + i) % 11 < npr (w a) ↔ i < npr (w a) -/ omega
  --> h : ¬i < 11
  · omega
lemma sum_OO (f : ℕ → ℝ) : ∑ p ∈ OO, f p = ∑ a ∈ range 49, ∑ i ∈ range (npr (hl a)), f (11*a+i) := by
  rw [← sum_pad]; /-> ⊢ ∑ p ∈ OO, f p = ∑ p ∈ range (49 * 11) with p % 11 < npr (hl (p / 11)), f p -/ exact sum_congr (by ext p; rw [mem_OO, mem_filter, mem_range]) fun _ _ => rfl
lemma sh_eq {a i} (h : i < npr (hl a)) : sh (11*a+i) = 11*hl a+i := by simp only [sh, dm11 h]
lemma sh_div (p) : sh p/11 = hl (p/11) := by unfold sh; /-> ⊢ (11 * hl (p / 11) + p % 11) / 11 = hl (p / 11) -/ omega
lemma OO_a {p} (h : p ∈ OO) : p/11 < 49 := by have := (mem_OO.1 h).1; /-> this : p < 539 -/ omega
lemma sh_lt {p} (h : p ∈ OO) : sh p < 77 := by have := hl_lt _ (OO_a h); unfold sh; /-> this : hl (p / 11) < 7  ⊢ 11 * hl (p / 11) + p % 11 < 77 -/ omega
lemma TT_eq (B a b c d) : TT B a b c d = ∑ M ∈ range (nM B), cg B M a b * cg B M c d := by
  unfold TT; split_ifs with h; /-> h : vb B (hl a) (hl b) = 1 ∧ vb B (hl c) (hl d) = 1  ⊢ ∑ M ∈ range (nM B), cg B M a b * cg B M c d = ∑ M ∈ range (nM B), cg B M a b * cg B M c d -/ rfl
  --> h : ¬(vb B (hl a) (hl b) = 1 ∧ vb B (hl c) (hl d) = 1)
  --> ⊢ 0 = ∑ M ∈ range (nM B), cg B M a b * cg B M c d
  rcases not_and_or.1 h with h|h <;> simp [cg, h]
lemma ZZ_eq (k B a b c d) : ZZ k B a b c d = ∑ r ∈ range (rk k B), uu k B r a b * uu k B r c d := by
  unfold ZZ; split_ifs with h; swap; /-> h : ¬max (jx B a b) (jx B c d) < jn B  ⊢ udot (rk k B) (ro k B + jx B a b * rk k B) (ro k B + jx B c d * rk k B) = … -/ rfl
  --> h : max (jx B a b) (jx B c d) < jn B
  --> ⊢ ZT k B (max (jx B a b) (jx B c d)) (min (jx B a b) (jx B c d)) = …
  rw [ZT, if_pos ⟨min_le_max, h⟩]
  --> ⊢ udot (rk k B) (ro k B + max (jx B a b) (jx B c d) * rk k B) (ro k B + min (jx B a b) (jx B c d) * rk k B) = …
  rcases le_total (jx B a b) (jx B c d) with e|e
  --> e : jx B a b ≤ jx B c d
  · rw [max_eq_right e, min_eq_left e]; /-> ⊢ udot (rk k B) (ro k B + jx B c d * rk k B) (ro k B + jx B a b * rk k B) = … -/ exact sc fun _ _ => mul_comm _ _
  --> e : jx B c d ≤ jx B a b
  · rw [max_eq_left e, min_eq_right e]; /-> ⊢ udot (rk k B) (ro k B + jx B a b * rk k B) (ro k B + jx B c d * rk k B) = … -/ rfl
lemma oL_eq (p q) : oL p q = ∑ B ∈ range 26, ∑ M ∈ range (nM B), ∑ r ∈ range (rk 0 B), zd B r*(uu 0 B r (sh p) (sh q)*cg B M (p/11) (q/11)) :=
  sum_subset (range_mono (by omega)) fun B _ h => by simp at h; /-> h : ¬B = 0  ⊢ ∑ M ∈ range (nM B), ∑ r ∈ range (rk 0 B), zd B r * (uu 0 B r (sh p) (sh q) * cg B M (p / 11) (q / 11)) = 0 -/ simp [zd, h]
def Wc : T4 := fun p q r s => ∑ K ∈ range 26, Zf K (sh p) (sh q) (sh r) (sh s) * TT K (p/11) (q/11) (r/11) (s/11)
def uv (k B M r p q : ℕ) := uu k B r (sh p) (sh q) * cg B M (p/11) (q/11)
lemma AK_eq (k) (K : T4) : S4 OO (fun p q r s => AK k p q r s*K p q r s) = ∑ B ∈ range 26, ∑ M ∈ range (nM B), ∑ j ∈ range (rk k B), S4 OO fun p q r s => uv k B M j p q*uv k B M j r s*K p q r s := by
  simp only [← S4_sum]; congr 1; ext p q r s; simp only [AK, TT_eq, ZZ_eq, uv, mul_sum]; simp only [sum_mul]; /-> p q r s : ℕ  ⊢ ∑ x ∈ range 26, ∑ x_1 ∈ range (nM x), ∑ i ∈ range (rk k x), uu k x i (sh p) (sh q) * uu k x i (sh r) (sh s) * (cg x x_1 (p / 11) (q / 11) * cg x x_1 (r / 11) (s / 11)) * K p q r s = ∑ i ∈ range 26, ∑ i_1 ∈ range (nM i), ∑ i_2 ∈ range (rk k i), uu k i i_2 (sh p) (sh q) * cg i i_1 (p / 11) (q / 11) * (uu k i i_2 (sh r) (sh s) * cg i i_1 (r / 11) (s / 11)) * K p q r s -/ sring
lemma zt_b (h : Sos.Facts) {t B p q r s} (ht : t < 5) (hB : B < 26) (hp : p < 77) (hq : q < 77) (hr : r < 77) (hs : s < 77) : |zt t B p q r s| ≤ 20000000 := by
  have Z (k) (hk : k < 3) {p q r s} (hp : p < 77) (hq : q < 77) (hr : r < 77) (hs : s < 77) : |ZZ k B p q r s| ≤ 10000000 := by
    obtain ⟨a,b⟩ := h.2.1 k hk B hB
    --> a : rk k B ≤ 1000;  b : ∀ a < 77, ∀ b < 77, ∀ r < rk k B, |uu k B r a b| ≤ 100
    rw [ZZ_eq]
    --> ⊢ |∑ r_1 ∈ range (rk k B), uu k B r_1 p q * uu k B r_1 r s| ≤ 10000000
    refine (abs_sum_le_sum_abs _ _).trans ((sl (g := fun _ => 100*100) fun j hj => ?_).trans ?_)
    --> j : ℕ;  hj : j < rk k B  ⊢ |uu k B j p q * uu k B j r s| ≤ 100 * 100
    · rw [abs_mul]; /-> ⊢ |uu k B j p q| * |uu k B j r s| ≤ 100 * 100 -/ gcongr <;> apply b <;> assumption
    --> ⊢ ∑ i ∈ range (rk k B), 100 * 100 ≤ 10000000
    · simp; norm_cast; /-> ⊢ rk k B * (100 * 100) ≤ 10000000 -/ omega
  simp only [abs_le] at Z ⊢
  --> Z : ∀ k < 3, ∀ {p q r s : ℕ}, p < 77 → q < 77 → r < 77 → s < 77 → -10000000 ≤ ZZ k B p q r s ∧ ZZ k B p q r s ≤ 10000000
  --> ⊢ -20000000 ≤ zt t B p q r s ∧ zt t B p q r s ≤ 20000000
  interval_cases t <;> simp [zt, -neg_le_sub_iff_le_add]
  --> ht : 0 < 5
  --> ⊢ -20000000 ≤ ZZ 0 B p r s q - ZZ 1 B p r s q / 2 ∧ ZZ 0 B p r s q ≤ 20000000 + ZZ 1 B p r s q / 2
  · have a := Z 0 (by omega) hp hr hs hq; have b := Z 1 (by omega) hp hr hs hq; /-> a : -10000000 ≤ ZZ 0 B p r s q ∧ ZZ 0 B p r s q ≤ 10000000;  b : -10000000 ≤ ZZ 1 B p r s q ∧ ZZ 1 B p r s q ≤ 10000000 -/ constructor <;> linarith [a.1,a.2,b.1,b.2]
  --> ht : 1 < 5
  --> ⊢ -20000000 ≤ ZZ 0 B q s r p - ZZ 1 B q s r p / 2 ∧ ZZ 0 B q s r p ≤ 20000000 + ZZ 1 B q s r p / 2
  · have a := Z 0 (by omega) hq hs hr hp; have b := Z 1 (by omega) hq hs hr hp; /-> a : -10000000 ≤ ZZ 0 B q s r p ∧ ZZ 0 B q s r p ≤ 10000000;  b : -10000000 ≤ ZZ 1 B q s r p ∧ ZZ 1 B q s r p ≤ 10000000 -/ constructor <;> linarith [a.1,a.2,b.1,b.2]
  --> ht : 2 < 5  ⊢ ZZ 1 B p s r q ≤ 20000000 ∧ -ZZ 1 B p s r q ≤ 20000000
  · have a := Z 1 (by omega) hp hs hr hq; /-> a : -10000000 ≤ ZZ 1 B p s r q ∧ ZZ 1 B p s r q ≤ 10000000 -/ constructor <;> linarith [a.1,a.2]
  --> ht : 3 < 5  ⊢ ZZ 1 B q r s p ≤ 20000000 ∧ -ZZ 1 B q r s p ≤ 20000000
  · have a := Z 1 (by omega) hq hr hs hp; /-> a : -10000000 ≤ ZZ 1 B q r s p ∧ ZZ 1 B q r s p ≤ 10000000 -/ constructor <;> linarith [a.1,a.2]
  --> ht : 4 < 5  ⊢ -20000000 ≤ 2 * ZZ 2 B p q r s ∧ 2 * ZZ 2 B p q r s ≤ 20000000
  · have a := Z 2 (by omega) hp hq hr hs; /-> a : -10000000 ≤ ZZ 2 B p q r s ∧ ZZ 2 B p q r s ≤ 10000000 -/ constructor <;> linarith [a.1,a.2]
lemma Wc_err (h : Sos.Facts) {p q r s} (hp : p ∈ OO) (hq : q ∈ OO) (hr : r ∈ OO) (hs : s ∈ OO) :
    |(AK 0 p r s q-AK 1 p r s q/2+(AK 0 q s r p-AK 1 q s r p/2)-AK 1 p s r q-AK 1 q r s p+2*AK 2 p q r s) - Wc p q r s| ≤ 1e-18 := by
  have A : AK 0 p r s q-AK 1 p r s q/2+(AK 0 q s r p-AK 1 q s r p/2)-AK 1 p s r q-AK 1 q r s p+2*AK 2 p q r s =
      ∑ t ∈ range 5, ∑ B ∈ range 26, zt t B (sh p) (sh q) (sh r) (sh s)*tt t B (p/11) (q/11) (r/11) (s/11) := by
    rw [sum_comm]; simp only [AK, sum_div, mul_sum, ← sum_add_distrib, ← sum_sub_distrib]
    refine sc fun B _ => ?_; simp [sum_range_succ, zt, tt]; /-> B : ℕ;  x✝ : B < 26  ⊢ (long) -/ ring
  refine le_trans ?_ (show 20000000*rerr (p/11) (q/11) (r/11) (s/11) ≤ _ by linarith [h.1 _ (OO_a hp) _ (OO_a hq) _ (OO_a hr) _ (OO_a hs)])
  --> ⊢ … ≤ 20000000 * rerr (p / 11) (q / 11) (r / 11) (s / 11)
  rw [A]; simp only [Wc, Zf, rerr, sum_mul, mul_sum, sh_div]
  rw [sum_comm (s := range 26), ← sum_sub_distrib]; refine (abs_sum_le_sum_abs _ _).trans (sl fun t ht => ?_)
  --> t : ℕ;  ht : t < 5  ⊢ (long)
  rw [sum_comm, ← sum_sub_distrib]; refine (abs_sum_le_sum_abs _ _).trans (sl fun B hB => ?_)
  --> B : ℕ;  hB : B < 26  ⊢ (long)
  refine le_trans (le_of_eq ?_) (mul_le_mul_of_nonneg_right (zt_b h ht hB (sh_lt hp) (sh_lt hq) (sh_lt hr) (sh_lt hs)) (abs_nonneg _))
  rw [← abs_mul]; congr 1; split_ifs <;> simp [mul_sub, mul_sum, mul_assoc]
lemma oT_eq (p r) : ∑ q ∈ OO, (AK 0 p q r q+1.5*AK 1 p q r q-2*AK 2 p q r q-2*AK 2 q p q r+AK 2 q p r q+AK 2 p q q r) = oT p r := by
  rw [sum_OO]; refine sc fun b _ => ?_
  --> b : ℕ;  x✝ : b < 49
  --> ⊢ ∑ i ∈ range (npr (hl b)), (AK 0 p (11 * b + i) r (11 * b + i) + 1.5 * AK 1 p (11 * b + i) r (11 * b + i) - 2 * AK 2 p (11 * b + i) r (11 * b + i) - 2 * AK 2 (11 * b + i) p (11 * b + i) r + AK 2 (11 * b + i) p r (11 * b + i) + AK 2 p (11 * b + i) (11 * b + i) r) = ∑ t ∈ range 4, ∑ B ∈ range 26, zs (sh p) (sh r) (hl b) t B * ts (p / 11) (r / 11) b t B
  simp only [zs, sum_mul]; symm; refine (sum_at fun _ _ => sum_comm).trans (sc fun j hj => ?_)
  --> j : ℕ;  hj : j < npr (hl b)
  --> ⊢ ∑ i ∈ range 4, ∑ x ∈ range 26, zt (i + 5) x (sh p) (11 * hl b + j) (sh r) (11 * hl b + j) * ts (p / 11) (r / 11) b i x = AK 0 p (11 * b + j) r (11 * b + j) + 1.5 * AK 1 p (11 * b + j) r (11 * b + j) - 2 * AK 2 p (11 * b + j) r (11 * b + j) - 2 * AK 2 (11 * b + j) p (11 * b + j) r + AK 2 (11 * b + j) p r (11 * b + j) + AK 2 p (11 * b + j) (11 * b + j) r
  rw [sum_comm]; simp only [AK, mul_sum, ← sum_add_distrib, ← sum_sub_distrib, sh_eq hj, dm11 hj]
  refine sc fun B _ => ?_; simp [sum_range_succ, zt, tt, ts]; ring
lemma sos (h : Sos.Facts) {g G} (R : Rdm OO g G) : eatom ≤ S2 OO (fun p q => hO p q*g p q) + S4 OO (fun p q r s => Wc p q r s*G p q r s)/2 := by
  have C := collect R (AK 0) (AK 1) (AK 2)
  have A1 : 0 ≤ S4 OO (fun p q r s => AK 1 p q r s*KG1 g G p q r s) := by
    rw [AK_eq]; /-> ⊢ 0 ≤ ∑ B ∈ range 26, ∑ M ∈ range (nM B), ∑ j ∈ range (rk 1 B), S4 OO fun p q r s => uv 1 B M j p q * uv 1 B M j r s * KG1 g G p q r s -/ exact sum_nonneg fun _ _ => sum_nonneg fun _ _ => sum_nonneg fun _ _ => R.g1 _
  have A2 : 0 ≤ S4 OO (fun p q r s => AK 2 p q r s*KQ g G p q r s) := by
    rw [AK_eq]; /-> ⊢ 0 ≤ ∑ B ∈ range 26, ∑ M ∈ range (nM B), ∑ j ∈ range (rk 2 B), S4 OO fun p q r s => uv 2 B M j p q * uv 2 B M j r s * KQ g G p q r s -/ exact sum_nonneg fun _ _ => sum_nonneg fun _ _ => sum_nonneg fun _ _ => R.qq _
  have A0 : 0 ≤ S4 OO (fun p q r s => AK 0 p q r s*KG0 g G p q r s) + 2*S2 OO (fun p q => oL p q*g p q) + ∑ B ∈ range 26, ∑ M ∈ range (nM B), ∑ r ∈ range (rk 0 B), zd B r^2 := by
    simp only [AK_eq, oL_eq, sum_mul, S2_sum, mul_sum, ← sum_add_distrib]
    --> ⊢ 0 ≤ ∑ x ∈ range 26, ∑ x_1 ∈ range (nM x), ∑ x_2 ∈ range (rk 0 x), (((S4 OO fun p q r s => uv 0 x x_1 x_2 p q * uv 0 x x_1 x_2 r s * KG0 g G p q r s) + 2 * S2 OO fun p q => zd x x_2 * (uu 0 x x_2 (sh p) (sh q) * cg x x_1 (p / 11) (q / 11)) * g p q) + zd x x_2 ^ 2)
    exact sum_nonneg fun _ _ => sum_nonneg fun _ _ => sum_nonneg fun _ _ => R.g0 (uv _ _ _ _) _
  have E := S4_le (O := OO) fun p hp q hq r hr s hs => sub_le_iff_le_add.1 ((sub_mul _ _ _).ge.trans ((le_abs_self _).trans ((abs_mul _ _).le.trans (mul_le_mul (Wc_err h hp hq hr hs) (R.bd p q r s) (abs_nonneg _) (by norm_num)))))
  --> E : (S4 OO fun p q r s => (AK 0 p r s q - AK 1 p r s q / 2 + (AK 0 q s r p - AK 1 q s r p / 2) - AK 1 p s r q - AK 1 q r s p + 2 * AK 2 p q r s) * G p q r s) ≤ S4 OO fun p q r s => 1e-18 * 4 + Wc p q r s * G p q r s
  rw [S4_add] at E
  --> E : … ≤ (S4 OO fun p q r s => 1e-18 * 4) + S4 OO fun p q r s => Wc p q r s * G p q r s
  have E2 : S4 OO (fun _ _ _ _ => 1e-18*4) ≤ 1e-6 := by
    simp only [S4, sum_const, show OO.card = 291 by decide +kernel]; /-> ⊢ 291 • 291 • 291 • 291 • (1e-18 * 4) ≤ 1e-6 -/ norm_num
  --> E2 : (S4 OO fun x x_1 x_2 x_3 => 1e-18 * 4) ≤ 1e-6
  have P := psd_trace h.2.2.1 (R.pos 539) fun _ _ _ _ => R.sy _ _
  --> P : 0 ≤ ∑ i ∈ range 539, ∑ j ∈ range 539, (oR i j + lH i j) * g i j
  have Q := psd_trace (A := lH) (psd_gram 539 (range 539) lh) (R.le2 539) fun p _ q _ => by rw [R.sy, SpinOrbitals.δ_comm]
  --> Q : 0 ≤ ∑ i ∈ range 539, ∑ j ∈ range 539, lH i j * (2 * SpinOrbitals.δ i j - g i j)
  have D : ∑ p ∈ range 539, ∑ q ∈ range 539, lH p q*(2*SpinOrbitals.δ p q) = 2*∑ p ∈ range 539, lH p p := by
    rw [mul_sum]; /-> ⊢ ∑ p ∈ range 539, ∑ q ∈ range 539, lH p q * (2 * SpinOrbitals.δ p q) = ∑ i ∈ range 539, 2 * lH i i -/ exact sc fun p hp => by simp [SpinOrbitals.δ, hp, mul_comm]
  have O : ∑ p ∈ range 539, ∑ q ∈ range 539, oR p q*g p q = S2 OO (fun p q => (hO p q-oT p q-2*oL p q)*g p q) := by
    simp only [S2, OO, sum_filter, oR, ite_mul, zero_mul, sum_ite_irrel, sum_const_zero]
  simp only [oT_eq] at C
  --> C : (((S4 OO fun p q r s => AK 0 p q r s * KG0 g G p q r s) + S4 OO fun p q r s => AK 1 p q r s * KG1 g G p q r s) + S4 OO fun p q r s => AK 2 p q r s * KQ g G p q r s) = ((S2 OO fun p q => 4 * AK 2 p q p q - 2 * AK 2 p q q p) + S2 OO fun p r => oT p r * g p r) + (S4 OO fun p q r s => (AK 0 p r s q - AK 1 p r s q / 2 + (AK 0 q s r p - AK 1 q s r p / 2) - AK 1 p s r q - AK 1 q r s p + 2 * AK 2 p q r s) * G p q r s) / 2
  conv at C => rhs; lhs; lhs; simp only [S2, sum_OO]
  --> C : … = (∑ a ∈ range 49, ∑ i ∈ range (npr (hl a)), ∑ a_1 ∈ range 49, ∑ i_1 ∈ range (npr (hl a_1)), (4 * AK 2 (11 * a + i) (11 * a_1 + i_1) (11 * a + i) (11 * a_1 + i_1) - 2 * AK 2 (11 * a + i) (11 * a_1 + i_1) (11 * a_1 + i_1) (11 * a + i)) + S2 OO fun p r => oT p r * g p r) + …
  simp only [add_mul, mul_sub, sum_add_distrib, sum_sub_distrib] at P Q
  --> P : 0 ≤ ∑ x ∈ range 539, ∑ x_1 ∈ range 539, oR x x_1 * g x x_1 + ∑ x ∈ range 539, ∑ x_1 ∈ range 539, lH x x_1 * g x x_1
  --> Q : 0 ≤ ∑ x ∈ range 539, ∑ x_1 ∈ range 539, lH x x_1 * (2 * SpinOrbitals.δ x x_1) - ∑ x ∈ range 539, ∑ x_1 ∈ range 539, lH x x_1 * g x x_1
  simp only [S2, sub_mul, sum_sub_distrib, mul_assoc, ← mul_sum] at O
  --> O : … = ∑ x ∈ OO, ∑ x_1 ∈ OO, hO x x_1 * g x x_1 - ∑ x ∈ OO, ∑ x_1 ∈ OO, oT x x_1 * g x x_1 - 2 * ∑ i ∈ OO, ∑ i_1 ∈ OO, oL i i_1 * g i i_1
  simp only [S2] at A0 C ⊢
  --> A0 : 0 ≤ … + 2 * ∑ x ∈ OO, ∑ x_1 ∈ OO, oL x x_1 * g x x_1 + …
  --> C : … = … + ∑ x ∈ OO, ∑ x_1 ∈ OO, oT x x_1 * g x x_1 + …
  --> ⊢ eatom ≤ ∑ x ∈ OO, ∑ x_1 ∈ OO, hO x x_1 * g x x_1 + (S4 OO fun p q r s => Wc p q r s * G p q r s) / 2
  rw [eatom]; /-> ⊢ -2 * ∑ p ∈ range 539, lH p p - ∑ B ∈ range 26, ∑ M ∈ range (nM B), ∑ r ∈ range (rk 0 B), zd B r ^ 2 - ∑ a ∈ range 49, ∑ i ∈ range (npr (hl a)), ∑ b ∈ range 49, ∑ j ∈ range (npr (hl b)), (4 * AK 2 (11 * a + i) (11 * b + j) (11 * a + i) (11 * b + j) - 2 * AK 2 (11 * a + i) (11 * b + j) (11 * b + j) (11 * a + i)) - 1e-5 ≤ … -/ linarith
end
end

-- Module Baz
def Baz.Facts : Prop :=
  (∀ «p» : ℕ, «p» < (7 : ℕ) → (∀ «q» : ℕ, «q» < (7 : ℕ) → (∀ «r» : ℕ, «r» < (7 : ℕ) → (∀ «s» : ℕ, «s» < (7 : ℕ) → (∀ «k» : ℕ, «k» < (13 : ℕ) → ((Numerics.«aet» «p» «q» «r» «s» «k») ≤ (0.0000000000000000001 : ℝ))))))) ∧
  (∀ «a» : ℕ, «a» < (77 : ℕ) → (∀ «c» : ℕ, «c» < (77 : … (the rest restates the numerics in Lean)
section
noncomputable section
open QM Numerics Finset
def oi (s m : ℕ) := 11*(s/11*(s/11)+m)+s%11
lemma hl_lm : ∀ l < 7, ∀ m < 2*l+1, l*l+m < 49 ∧ hl (l*l+m) = l := by decide +kernel
lemma oi_s {s m} (h : s/11 < 7) (hm : m < 2*(s/11)+1) : oi s m/11 = s/11*(s/11)+m ∧ sh (oi s m) = s := by
  have : oi s m/11 = s/11*(s/11)+m := by unfold oi; /-> ⊢ (11 * (s / 11 * (s / 11) + m) + s % 11) / 11 = s / 11 * (s / 11) + m -/ omega
  refine ⟨this, ?_⟩; rw [sh, this, (hl_lm _ h _ hm).2, oi]; /-> ⊢ 11 * (s / 11) + (11 * (s / 11 * (s / 11) + m) + s % 11) % 11 = s -/ omega
def SS := (range 77).filter fun s => s%11 < npr (s/11)
lemma mem_SS {s} : s ∈ SS ↔ l_V s := by simp only [SS, mem_filter, mem_range, l_V]; /-> ⊢ s < 77 ∧ s % 11 < npr (s / 11) ↔ s / 11 < 7 ∧ s % 11 < npr (s / 11) -/ omega
lemma sum_SS (f : ℕ → ℝ) : ∑ p ∈ OO, f p = ∑ s ∈ SS, ∑ m ∈ range (2*(s/11)+1), f (oi s m) := by
  have : OO = (SS.sigma fun s => range (2*(s/11)+1)).image fun x => oi x.1 x.2 := by decide +kernel
  rw [sum_sigma', this, sum_image]; rw [← card_image_iff, ← this]; /-> ⊢ #OO = #(SS.sigma fun s => range (2 * (s / 11) + 1)) -/ decide +kernel
def bv (x : T4) (B M a b : ℕ) := ∑ m ∈ range (2*(a/11)+1), ∑ n ∈ range (2*(b/11)+1), cg B M (a/11*(a/11)+m) (b/11*(b/11)+n) * x a (a/11*(a/11)+m) b (b/11*(b/11)+n)
lemma jv (h : Baz.Facts) {B j} (hB : B < 26) (hj : j < jn B) : l_V (ja B j) ∧ l_V (jb B j) ∧ vb B (ja B j/11) (jb B j/11) = 1 ∧ jx B (ja B j) (jb B j) = j := by
  simpa only [l_V, and_assoc] using (h.2.2.2.1 B hB).2 j hj
lemma to_J (h : Baz.Facts) {B} (hB : B < 26) (M) (x : T4) (f : ℕ → ℕ → ℝ) :
    S2 OO (fun p q => f (sh p) (sh q) * (cg B M (p/11) (q/11) * x (sh p) (p/11) (sh q) (q/11))) = ∑ j ∈ range (jn B), f (ja B j) (jb B j) * bv x B M (ja B j) (jb B j) := by
  trans ∑ a ∈ SS, ∑ b ∈ SS, f a b * bv x B M a b
  --> ⊢ … = ∑ a ∈ SS, ∑ b ∈ SS, f a b * bv x B M a b
  · simp only [S2, sum_SS, bv, mul_sum]
    refine sum_congr rfl fun a ha => sum_comm.trans (sum_congr rfl fun b hb => sc fun m hm => sc fun n hn => ?_)
    --> a : ℕ;  ha : a ∈ SS;  b : ℕ;  hb : b ∈ SS;  m : ℕ;  hm : m < 2 * (a / 11) + 1;  n : ℕ
    --> hn : n < 2 * (b / 11) + 1
    --> ⊢ f (sh (oi a m)) (sh (oi b n)) * (cg B M (oi a m / 11) (oi b n / 11) * x (sh (oi a m)) (oi a m / 11) (sh (oi b n)) (oi b n / 11)) = f a b * (cg B M (a / 11 * (a / 11) + m) (b / 11 * (b / 11) + n) * x a (a / 11 * (a / 11) + m) b (b / 11 * (b / 11) + n))
    simp only [oi_s (mem_SS.1 ha).1 hm, oi_s (mem_SS.1 hb).1 hn]
  --> ⊢ ∑ a ∈ SS, ∑ b ∈ SS, f a b * bv x B M a b = …
  rw [← sum_product']; symm
  --> ⊢ … = ∑ x_1 ∈ SS ×ˢ SS, f x_1.1 x_1.2 * bv x B M x_1.1 x_1.2
  refine sum_of_injOn (fun j => (ja B j, jb B j)) (fun i hi j hj e => ?_) (fun j hj => ?_) ?_ fun _ _ => rfl
  --> i : ℕ;  hi : i ∈ ↑(range (jn B));  j : ℕ;  hj : j ∈ ↑(range (jn B))
  --> e : (fun j => (ja B j, jb B j)) i = (fun j => (ja B j, jb B j)) j  ⊢ i = j
  · simp at hi hj e; /-> hi : i < jn B;  hj : j < jn B;  e : ja B i = ja B j ∧ jb B i = jb B j -/ rw [← (jv h hB hi).2.2.2, e.1, e.2, (jv h hB hj).2.2.2]
  --> j : ℕ;  hj : j ∈ ↑(range (jn B))  ⊢ (fun j => (ja B j, jb B j)) j ∈ ↑(SS ×ˢ SS)
  · simp at hj; /-> hj : j < jn B -/ simp [mem_SS, jv h hB hj]
  --> ⊢ ∀ i ∈ SS ×ˢ SS, i ∉ (fun j => (ja B j, jb B j)) '' ↑(range (jn B)) → f i.1 i.2 * bv x B M i.1 i.2 = 0
  rintro ⟨a,b⟩ m n
  --> a b : ℕ;  m : (a, b) ∈ SS ×ˢ SS;  n : (a, b) ∉ (fun j => (ja B j, jb B j)) '' ↑(range (jn B))
  --> ⊢ f (a, b).1 (a, b).2 * bv x B M (a, b).1 (a, b).2 = 0
  simp only [mem_product, mem_SS] at m
  --> m : l_V a ∧ l_V b
  obtain ⟨⟨a1,a2⟩,b1,b2⟩ := m
  --> a1 : a / 11 < 7;  a2 : a % 11 < npr (a / 11);  b1 : b / 11 < 7;  b2 : b % 11 < npr (b / 11)
  rcases h.2.2.2.2.1 B hB a (by omega) b (by omega) with k|k|k|k
  --> k : npr (a / 11) ≤ a % 11
  · omega
  --> k : npr (b / 11) ≤ b % 11
  · omega
  --> k : vb B (a / 11) (b / 11) ≠ 1
  · refine mul_eq_zero_of_right _ (sum_eq_zero fun m hm => sum_eq_zero fun n hn => ?_)
    --> m : ℕ;  hm : m ∈ range (2 * ((a, b).1 / 11) + 1);  n : ℕ;  hn : n ∈ range (2 * ((a, b).2 / 11) + 1)
    --> ⊢ cg B M ((a, b).1 / 11 * ((a, b).1 / 11) + m) ((a, b).2 / 11 * ((a, b).2 / 11) + n) * x (a, b).1 ((a, b).1 / 11 * ((a, b).1 / 11) + m) (a, b).2 ((a, b).2 / 11 * ((a, b).2 / 11) + n) = 0
    simp [cg, (hl_lm _ a1 _ (mem_range.1 hm)).2, (hl_lm _ b1 _ (mem_range.1 hn)).2, k]
  --> k : jx B a b < jn B ∧ ja B (jx B a b) = a ∧ jb B (jx B a b) = b
  · exact absurd ⟨jx B a b, by simpa using k⟩ n
lemma Wc_J (h : Baz.Facts) (x : T4) : S4 OO (fun p q r s => Wc p q r s * (x (sh p) (p/11) (sh q) (q/11) * x (sh r) (r/11) (sh s) (s/11))) =
    ∑ B ∈ range 26, ∑ M ∈ range (nM B), quad (jn B) (Zm B) fun j => bv x B M (ja B j) (jb B j) := by
  simp only [Wc, TT_eq, mul_sum, sum_mul, S4_sum]
  --> ⊢ (∑ x_1 ∈ range 26, ∑ i ∈ range (nM x_1), S4 OO fun p q r s => Zf x_1 (sh p) (sh q) (sh r) (sh s) * (cg x_1 i (p / 11) (q / 11) * cg x_1 i (r / 11) (s / 11)) * …) = …
  refine sc fun B hB => sc fun M _ => Eq.trans ?_ ((to_J h hB M x fun a b => ∑ j ∈ range (jn B), Zf B a b (ja B j) (jb B j) * bv x B M (ja B j) (jb B j)).trans ?_)
  --> B : ℕ;  hB : B < 26;  M : ℕ;  x✝ : M < nM B
  --> ⊢ (S4 OO fun p q r s => Zf B (sh p) (sh q) (sh r) (sh s) * (cg B M (p / 11) (q / 11) * cg B M (r / 11) (s / 11)) * …) = S2 OO fun p q => (∑ j ∈ range (jn B), Zf B (sh p) (sh q) (ja B j) (jb B j) * bv x B M (ja B j) (jb B j)) * (cg B M (p / 11) (q / 11) * x (sh p) (p / 11) (sh q) (q / 11))
  · simp only [← to_J h hB M x (Zf B _ _), S2, S4, sum_mul]; sring
  --> B : ℕ;  hB : B < 26;  M : ℕ;  x✝ : M < nM B
  --> ⊢ ∑ j ∈ range (jn B), (∑ j_1 ∈ range (jn B), Zf B (ja B j) (jb B j) (ja B j_1) (jb B j_1) * bv x B M (ja B j_1) (jb B j_1)) * bv x B M (ja B j) (jb B j) = …
  · simp only [quad, Zm, sum_mul]; /-> ⊢ ∑ x_1 ∈ range (jn B), ∑ i ∈ range (jn B), Zf B (ja B x_1) (jb B x_1) (ja B i) (jb B i) * bv x B M (ja B i) (jb B i) * bv x B M (ja B x_1) (jb B x_1) = ∑ i ∈ range (jn B), ∑ j ∈ range (jn B), bv x B M (ja B i) (jb B i) * Zf B (ja B i) (jb B i) (ja B j) (jb B j) * bv x B M (ja B j) (jb B j) -/ sring
def aX (k B M C N p q r s : ℕ) := ∑ a ∈ range (2*p+1), ∑ b ∈ range (2*q+1), cg B M (p*p+a) (q*q+b) * ∑ c ∈ range (2*r+1), ∑ d ∈ range (2*s+1), cg C N (r*r+c) (s*s+d) * angU k (p*p+a) (r*r+c) (q*q+b) (s*s+d)
lemma aX_err (h : Baz.Facts) {k B M C N p q r s} (hk : k < 13) (hB : B < 26) (hM : M < nM B) (hC : C < 26) (hN : N < nM C) (hp : p < 7) (hq : q < 7) (hr : r < 7) (hs : s < 7)
    (v : vb B p q = 1) (w : vb C r s = 1) : |aX k B M C N p q r s - if B = C ∧ M = N then aco p q r s B k else 0| ≤ 1e-19 := by
  by_cases o : kok k (q+s) = 1
  --> o : kok k (q + s) = 1
  · have e := h.1 p hp q hq r hr s hs k hk
    --> e : aet p q r s k ≤ 1e-19
    simp only [aet, o, if_true, aerr] at e
    have e := (single_le_sum (fun _ _ => by positivity) (mem_range.2 hC)).trans e; rw [if_pos w] at e
    --> e : (∑ x ∈ range (nM C), ∑ x_1 ∈ range 26, if vb x_1 p q = 1 then ∑ x_2 ∈ range (nM x_1), |∑ x_3 ∈ range (2 * p + 1), ∑ x_4 ∈ range (2 * q + 1), cg x_1 x_2 (p * p + x_3) (q * q + x_4) * ∑ x_5 ∈ range (2 * r + 1), ∑ x_6 ∈ range (2 * s + 1), cg C x (r * r + x_5) (s * s + x_6) * angU k (p * p + x_3) (r * r + x_5) (q * q + x_4) (s * s + x_6) - if x_1 = C ∧ x_2 = x then aco p q r s x_1 k else 0| else 0) ≤ 1e-19
    have e := (single_le_sum (fun _ _ => by positivity) (mem_range.2 hN)).trans e
    --> e : (∑ x ∈ range 26, if vb x p q = 1 then ∑ x_1 ∈ range (nM x), |∑ x_2 ∈ range (2 * p + 1), ∑ x_3 ∈ range (2 * q + 1), cg x x_1 (p * p + x_2) (q * q + x_3) * ∑ x ∈ range (2 * r + 1), ∑ x_4 ∈ range (2 * s + 1), cg C N (r * r + x) (s * s + x_4) * angU k (p * p + x_2) (r * r + x) (q * q + x_3) (s * s + x_4) - if x = C ∧ x_1 = N then aco p q r s x k else 0| else 0) ≤ 1e-19
    have e := (single_le_sum (fun _ _ => by positivity) (mem_range.2 hB)).trans e; rw [if_pos v] at e
    --> e : ∑ x ∈ range (nM B), |∑ x_1 ∈ range (2 * p + 1), ∑ x_2 ∈ range (2 * q + 1), cg B x (p * p + x_1) (q * q + x_2) * ∑ x ∈ range (2 * r + 1), ∑ x_3 ∈ range (2 * s + 1), cg C N (r * r + x) (s * s + x_3) * angU k (p * p + x_1) (r * r + x) (q * q + x_2) (s * s + x_3) - if B = C ∧ x = N then aco p q r s B k else 0| ≤ 1e-19
    exact (single_le_sum (fun _ _ => by positivity) (mem_range.2 hM)).trans e |>.trans (by norm_num)
  --> o : ¬kok k (q + s) = 1
  have : aX k B M C N p q r s = 0 := sum_eq_zero fun a _ => sum_eq_zero fun b hb => mul_eq_zero_of_right _ (sum_eq_zero fun c _ => sum_eq_zero fun d hd => by
    --> a : ℕ;  x✝¹ : a ∈ range (2 * p + 1);  b : ℕ;  hb : b ∈ range (2 * q + 1);  c : ℕ
    --> x✝ : c ∈ range (2 * r + 1);  d : ℕ;  hd : d ∈ range (2 * s + 1)
    --> ⊢ cg C N (r * r + c) (s * s + d) * angU k (p * p + a) (r * r + c) (q * q + b) (s * s + d) = 0
    have x := hl_lm q hq b (mem_range.1 hb); have y := hl_lm s hs d (mem_range.1 hd)
    --> x : q * q + b < 49 ∧ hl (q * q + b) = q;  y : s * s + d < 49 ∧ hl (s * s + d) = s
    rw [angU_z x.1 y.1 (by rwa [x.2,y.2]), mul_zero])
  simp [this, aco, o]; /-> ⊢ 0 ≤ 1e-19 -/ norm_num
def II : Finset (Σ _ : ℕ, Σ _ : ℕ, ℕ) := (range 26).sigma fun B => (range (nM B)).sigma fun _ => range (jn B)
lemma mem_II {i} (h : i ∈ II) : i.1 < 26 ∧ i.2.1 < nM i.1 ∧ i.2.2 < jn i.1 := by simpa [II] using h
def bI (x : T4) (i : Σ _ : ℕ, Σ _ : ℕ, ℕ) := bv x i.1 i.2.1 (ja i.1 i.2.2) (jb i.1 i.2.2)
def pO (z : Space × Space) : T4 := fun s a t b => l_O s a z.1 * l_O t b z.2
lemma gramI (h : Baz.Facts) (hL : LI.Facts) (i) (hi : i ∈ II) (j) (hj : j ∈ II) : ∃ v, HI (fun z : Space × Space => l_F ‖z.1-z.2‖ * (bI (pO z) i * bI (pO z) j)) v ∧
    |v - if i.1 = j.1 ∧ i.2.1 = j.2.1 then Fr i.1 i.2.2 j.2.2 else 0| ≤ 13e-13 := by
  obtain ⟨hB,hM,hi⟩ := mem_II hi; obtain ⟨hC,hN,hj⟩ := mem_II hj
  --> hB : i.fst < 26;  hM : i.snd.fst < nM i.fst;  hi : i.snd.snd < jn i.fst;  hC : j.fst < 26
  --> hN : j.snd.fst < nM j.fst;  hj : j.snd.snd < jn j.fst
  obtain ⟨B,M,i⟩ := i; obtain ⟨C,N,j⟩ := j; dsimp only at *
  --> B M i : ℕ;  hi✝ : ⟨B, ⟨M, i⟩⟩ ∈ II;  hB : B < 26;  hM : M < nM B;  hi : i < jn B;  C N j : ℕ
  --> hj✝ : ⟨C, ⟨N, j⟩⟩ ∈ II;  hC : C < 26;  hN : N < nM C;  hj : j < jn C
  --> ⊢ ∃ v, HI (fun z => l_F ‖z.1 - z.2‖ * (bI (pO z) ⟨B, ⟨M, i⟩⟩ * bI (pO z) ⟨C, ⟨N, j⟩⟩)) v ∧ |v - if B = C ∧ M = N then Fr B i j else 0| ≤ 13e-13
  obtain ⟨a,b,v,-⟩ := jv h hB hi; obtain ⟨c,d,w,-⟩ := jv h hC hj
  --> a : l_V (ja B i);  b : l_V (jb B i);  v : vb B (ja B i / 11) (jb B i / 11) = 1;  c : l_V (ja C j)
  --> d : l_V (jb C j);  w : vb C (ja C j / 11) (jb C j / 11) = 1
  refine ⟨∑ k ∈ range 13, aX k B M C N (ja B i/11) (jb B i/11) (ja C j/11) (jb C j/11) * l_R k (ja B i) (ja C j) (jb B i) (jb C j), ?_, ?_⟩
  --> ⊢ HI … (∑ k ∈ range 13, aX k B M C N (ja B i / 11) (jb B i / 11) (ja C j / 11) (jb C j / 11) * l_R k (ja B i) (ja C j) (jb B i) (jb C j))
  · simp only [bI]; generalize ja B i = p at *; generalize jb B i = q at *; generalize ja C j = r at *; generalize jb C j = s at *
    --> p : ℕ;  a : l_V p;  q : ℕ;  b : l_V q;  v : vb B (p / 11) (q / 11) = 1;  r : ℕ;  c : l_V r;  s : ℕ
    --> d : l_V s;  w : vb C (r / 11) (s / 11) = 1
    --> ⊢ HI (fun z => l_F ‖z.1 - z.2‖ * (bv (pO z) B M p q * bv (pO z) C N r s)) (∑ k ∈ range 13, aX k B M C N (p / 11) (q / 11) (r / 11) (s / 11) * l_R k p r q s)
    refine (HI.rs fun m hm => HI.rs fun n hn => HI.rs fun t ht => HI.rs fun u hu => (l_eri hL ⟨a, hl_lm _ a.1 m hm⟩ ⟨c, hl_lm _ c.1 t ht⟩ ⟨b, hl_lm _ b.1 n hn⟩ ⟨d, hl_lm _ d.1 u hu⟩).mul
      (cg B M (p/11*(p/11)+m) (q/11*(q/11)+n) * cg C N (r/11*(r/11)+t) (s/11*(s/11)+u))).cg (fun z => ?_) ?_
    --> z : Space × Space  ⊢ (long)
    · simp only [bv, pO, sum_mul]; simp only [mul_sum]; sring
    --> ⊢ ∑ k ∈ range 13, … = ∑ i ∈ range (2 * (p / 11) + 1), ∑ i_1 ∈ range (2 * (q / 11) + 1), ∑ i_2 ∈ range (2 * (r / 11) + 1), ∑ i_3 ∈ range (2 * (s / 11) + 1), cg B M (p / 11 * (p / 11) + i) (q / 11 * (q / 11) + i_1) * cg C N (r / 11 * (r / 11) + i_2) (s / 11 * (s / 11) + i_3) * ∑ n ∈ range 13, angU n (p / 11 * (p / 11) + i) (r / 11 * (r / 11) + i_2) (q / 11 * (q / 11) + i_1) (s / 11 * (s / 11) + i_3) * l_R n p r q s
    · simp only [aX, mul_sum, sum_mul]; symm; refine (sum_at fun _ _ => sum_at fun _ _ => sum_at fun _ _ => sum_comm).trans ?_; sring
  --> ⊢ |∑ k ∈ range 13, aX k B M C N (ja B i / 11) (jb B i / 11) (ja C j / 11) (jb C j / 11) * l_R k (ja B i) (ja C j) (jb B i) (jb C j) - …| ≤ 13e-13
  have := a.1; have := b.1; have := c.1; have := d.1
  --> this✝² : ja B i / 11 < 7;  this✝¹ : jb B i / 11 < 7;  this✝ : ja C j / 11 < 7;  this : jb C j / 11 < 7
  have E := (abs_sum_le_sum_abs _ _).trans (sl (n := 13) fun k hk => (abs_mul _ (l_R k (ja B i) (ja C j) (jb B i) (jb C j))).le.trans (mul_le_mul (aX_err h hk hB hM hC hN a.1 b.1 c.1 d.1 v w)
    (h.2.2.1 _ (h.2.1 _ (by omega) _ (by omega)) _ (by omega) _ (h.2.1 _ (by omega) _ (by omega))) (abs_nonneg _) (by norm_num)))
  --> E : |∑ i_1 ∈ range 13, (aX i_1 B M C N (ja B i / 11) (jb B i / 11) (ja C j / 11) (jb C j / 11) - if B = C ∧ M = N then aco (ja B i / 11) (jb B i / 11) (ja C j / 11) (jb C j / 11) B i_1 else 0) * l_R i_1 (ja B i) (ja C j) (jb B i) (jb C j)| ≤ ∑ i ∈ range 13, 1e-19 * 1000000
  refine le_trans (le_of_eq ?_) (E.trans (by norm_num))
  --> ⊢ … = |∑ i_1 ∈ range 13, (aX i_1 B M C N (ja B i / 11) (jb B i / 11) (ja C j / 11) (jb C j / 11) - if B = C ∧ M = N then aco (ja B i / 11) (jb B i / 11) (ja C j / 11) (jb C j / 11) B i_1 else 0) * l_R i_1 (ja B i) (ja C j) (jb B i) (jb C j)|
  split_ifs with k
  --> k : B = C ∧ M = N
  --> ⊢ |… - Fr B i j| = |∑ x ∈ range 13, (aX x B M C N (ja B i / 11) (jb B i / 11) (ja C j / 11) (jb C j / 11) - aco (ja B i / 11) (jb B i / 11) (ja C j / 11) (jb C j / 11) B x) * l_R x (ja B i) (ja C j) (jb B i) (jb C j)|
  · obtain ⟨rfl,rfl⟩ := k; simp only [sub_mul, sum_sub_distrib, Fr]
  --> k : ¬(B = C ∧ M = N)
  --> ⊢ |… - 0| = |∑ x ∈ range 13, (aX x B M C N (ja B i / 11) (jb B i / 11) (ja C j / 11) (jb C j / 11) - 0) * l_R x (ja B i) (ja C j) (jb B i) (jb C j)|
  · simp
lemma bazz (h : Baz.Facts) (hL : LI.Facts) (x : T4) : ∃ (c : _ → ℝ) (v : ℝ), HI (fun z : Space × Space => l_F ‖z.1-z.2‖ * (∑ i ∈ II, c i * bI (pO z) i)^2) v ∧
    S4 OO (fun p q r s => Wc p q r s * (x (sh p) (p/11) (sh q) (q/11) * x (sh r) (r/11) (sh s) (s/11))) ≤ 2*∑ i ∈ II, c i * bI x i - v := by
  have S (B) (hB : B < 26) (M) := by
    have f := h.2.2.2.2.2.1 B hB; have p := h.2.2.2.2.2.2.1 B hB
    --> f : ∀ i < jn B, fB (fo B + i) = B ∧ fi (fo B + i) = i
    --> p : (psd (jn B) fun i j => tF (fo B + j) i - if i = j then 1e-6 else 0) ∧ psd (jn B) fun i j => tF (fo B + j) i - dotFP (jn B) (fo B + i) (fo B + j)
    refine schur_inv (A := Fm B) (Z := Zm B) (e := 0.000001) (by norm_num) (psd_congr p.1 fun i hi j hj => ?_) (psd_congr p.2 fun i hi j hj => ?_) fun j => bv x B M (ja B j) (jb B j)
    --> M i : ℕ;  hi : i < jn B;  j : ℕ;  hj : j < jn B
    --> ⊢ (tF (fo B + j) i - if i = j then 1e-6 else 0) = Fm B i j - if i = j then 1e-6 else 0
    · simp only [tF, f j hj, hi, if_true]
    --> M i : ℕ;  hi : i < jn B;  j : ℕ;  hj : j < jn B
    --> ⊢ tF (fo B + j) i - dotFP (jn B) (fo B + i) (fo B + j) = Fm B i j - ∑ k ∈ range (jn B), Fm B k i * ∑ l ∈ range (jn B), Zm B k l * Fm B l j
    · simp only [tF, tP, f j hj, f i hi, hi, if_true, dotFP]; congr 1; refine sc fun k hk => ?_
      --> k : ℕ;  hk : k < jn B
      --> ⊢ ((if k < jn B then Fm B k i else 0) * if k < jn B then dotZF (jn B) (fo B + k) (fo B + j) else 0) = …
      simp only [hk, if_true]; congr 1; refine sc fun l hl => ?_
      --> l : ℕ;  hl : l < jn B  ⊢ tZ (fo B + k) l * tF (fo B + j) l = Zm B k l * Fm B l j
      simp only [tZ, tF, f k hk, f j hj, hl, if_true]
  --> S : ∀ B < 26, ∀ (M : ℕ), ∃ c, (quad (jn B) (Zm B) fun j => bv x B M (ja B j) (jb B j)) ≤ 2 * ∑ i ∈ range (jn B), c i * bv x B M (ja B i) (jb B i) - quad (jn B) (Fm B) c
  choose! c hc using S
  --> c : ℕ → ℕ → ℕ → ℝ
  --> hc : ∀ B < 26, ∀ (M : ℕ), (quad (jn B) (Zm B) fun j => bv x B M (ja B j) (jb B j)) ≤ 2 * ∑ i ∈ range (jn B), c B M i * bv x B M (ja B i) (jb B i) - quad (jn B) (Fm B) (c B M)
  choose! G G1 G2 using gramI h hL
  --> G : (_ : ℕ) × (_ : ℕ) × ℕ → (_ : ℕ) × (_ : ℕ) × ℕ → ℝ
  --> G1 : ∀ i ∈ II, ∀ j ∈ II, HI (fun z => l_F ‖z.1 - z.2‖ * (bI (pO z) i * bI (pO z) j)) (G i j)
  --> G2 : ∀ i ∈ II, ∀ j ∈ II, |G i j - if i.fst = j.fst ∧ i.snd.fst = j.snd.fst then Fr i.fst i.snd.snd j.snd.snd else 0| ≤ 13e-13
  let d (i : Σ _ : ℕ, Σ _ : ℕ, ℕ) := c i.1 i.2.1 i.2.2
  refine ⟨d, _, (HI.sum fun i hi => HI.sum fun j hj => (G1 i hi j hj).mul (d i*d j)).cg (fun z => by rw [sq, sum_mul_sum]; simp only [mul_sum]; sring) rfl, ?_⟩
  --> ⊢ … ≤ 2 * ∑ i ∈ II, d i * bI x i - ∑ i ∈ II, ∑ i_1 ∈ II, d i * d i_1 * G i i_1
  have A : ∑ i ∈ II, ∑ j ∈ II, d i*d j*G i j ≤ ∑ i ∈ II, ∑ j ∈ II, (d i*(if i.1 = j.1 ∧ i.2.1 = j.2.1 then Fr i.1 i.2.2 j.2.2 else 0)*d j + 6.5e-13*(d i^2+d j^2)) := by
    gcongr ∑ i ∈ II, ∑ j ∈ II, ?_ with i hi j hj
    --> i : (_ : ℕ) × (_ : ℕ) × ℕ;  hi : i ∈ II;  j : (_ : ℕ) × (_ : ℕ) × ℕ;  hj : j ∈ II
    --> ⊢ d i * d j * G i j ≤ … + 65e-14 * (d i ^ 2 + d j ^ 2)
    have := abs_le.1 (G2 i hi j hj)
    --> this : (-13e-13 ≤ G i j - if i.fst = j.fst ∧ i.snd.fst = j.snd.fst then Fr i.fst i.snd.snd j.snd.snd else 0) ∧ (G i j - if i.fst = j.fst ∧ i.snd.fst = j.snd.fst then Fr i.fst i.snd.snd j.snd.snd else 0) ≤ 13e-13
    linarith [mul_le_mul_of_nonneg_right this.1 (sq_nonneg (d i-d j)), mul_le_mul_of_nonneg_right this.2 (sq_nonneg (d i+d j))]
  have N : (II.card:ℝ) ≤ 715000 := by
    norm_cast; simp only [II, card_sigma, card_range, sum_const, smul_eq_mul]
    --> ⊢ ∑ x ∈ range 26, nM x * jn x ≤ 715000
    exact (sum_le_sum (g := fun _ => 25*1100) fun B hB => Nat.mul_le_mul (by simp at hB; unfold nM; omega) (h.2.2.2.1 B (mem_range.1 hB)).1).trans (by simp)
  have p : 0 ≤ ∑ i ∈ II, d i^2 := by positivity
  simp only [sum_add_distrib, ← mul_sum, sum_const, nsmul_eq_mul] at A
  --> A : … ≤ ∑ x ∈ II, ∑ x_1 ∈ II, (d x * if x.fst = x_1.fst ∧ x.snd.fst = x_1.snd.fst then Fr x.fst x.snd.snd x_1.snd.snd else 0) * d x_1 + 65e-14 * (↑(#II) * ∑ x ∈ II, d x ^ 2 + ↑(#II) * ∑ x ∈ II, d x ^ 2)
  have E : ∑ i ∈ II, ∑ j ∈ II, d i*(if i.1 = j.1 ∧ i.2.1 = j.2.1 then Fr i.1 i.2.2 j.2.2 else 0)*d j = ∑ i ∈ II, ∑ j ∈ range (jn i.1), d i*Fr i.1 i.2.2 j*c i.1 i.2.1 j := sum_congr rfl fun i hi => by
    --> i : (_ : ℕ) × (_ : ℕ) × ℕ;  hi : i ∈ II
    --> ⊢ ∑ j ∈ II, (d i * if i.fst = j.fst ∧ i.snd.fst = j.snd.fst then Fr i.fst i.snd.snd j.snd.snd else 0) * d j = ∑ j ∈ range (jn i.fst), d i * Fr i.fst i.snd.snd j * c i.fst i.snd.fst j
    simp [II, sum_sigma, ite_and, mem_II hi, d]
  rw [Wc_J h]
  --> ⊢ (∑ B ∈ range 26, ∑ M ∈ range (nM B), quad (jn B) (Zm B) fun j => bv x B M (ja B j) (jb B j)) ≤ …
  refine (sl fun B hB => sl fun M _ => hc B hB M).trans (le_trans (b := 2*∑ i ∈ II, d i*bI x i - (∑ i ∈ II, ∑ j ∈ range (jn i.1), d i*Fr i.1 i.2.2 j*c i.1 i.2.1 j + 0.000001*∑ i ∈ II, d i^2)) (le_of_eq ?_) (by nlinarith))
  --> ⊢ ∑ i ∈ range 26, ∑ i_1 ∈ range (nM i), (2 * ∑ i_2 ∈ range (jn i), c i i_1 i_2 * bv x i i_1 (ja i i_2) (jb i i_2) - quad (jn i) (Fm i) (c i i_1)) = 2 * ∑ i ∈ II, d i * bI x i - (∑ i ∈ II, ∑ j ∈ range (jn i.fst), d i * Fr i.fst i.snd.snd j * c i.fst i.snd.fst j + 1e-6 * ∑ i ∈ II, d i ^ 2)
  unfold Fm; simp only [quad_add, quad_diagonal]; /-> ⊢ ∑ x_1 ∈ range 26, ∑ x_2 ∈ range (nM x_1), (2 * ∑ i ∈ range (jn x_1), c x_1 x_2 i * bv x x_1 x_2 (ja x_1 i) (jb x_1 i) - (quad (jn x_1) (Fr x_1) (c x_1 x_2) + ∑ i ∈ range (jn x_1), 1e-6 * c x_1 x_2 i ^ 2)) = … -/ simp only [II, sum_sigma, quad, sum_sub_distrib, sum_add_distrib, mul_sum, d, bI]
end
end

-- Module Lower
def Lower.Facts : Prop :=
  (∀ «j» : ℕ, «j» < (Numerics.«l_J») → (((Numerics.«l_fa» (0 : ℕ)) ≤ (Numerics.«l_fa» «j»)) ∧ ((-(1 : ℝ)) ≤ (Numerics.«l_fa» «j»)))) ∧
  (∀ «i» : ℕ, «i» < (2000000 : ℕ) → (((((Numerics.«fmesh» («i» + (1 : ℕ))) ^ (2 : ℕ)) - ((Numerics.«fmesh» «i») ^ (2 : ℕ))) ≤ (1 : ℝ)) ∧ … (the rest restates the numerics in Lean)
section
noncomputable section
open QM Numerics Finset Real
lemma Rr0 {r} (h : 0 < r) : 0 ≤ Rr r := sub_nonneg.2 (softCoulomb_le _ h)
lemma FR (h : Lower.Facts) {r} (h0 : 0 < r) (h1 : r ≤ 5.9) : 1 ≤ l_F r * Rr r := by
  obtain ⟨i,hi,a,b⟩ := exists_mesh_cell (x := r) (m := 2000000) fmesh (by norm_num) (by constructor <;> norm_num [fmesh] <;> linarith)
  --> i : ℕ;  hi : i < 2000000;  a : fmesh i ≤ r;  b : r ≤ fmesh (i + 1)
  obtain ⟨c,d⟩ := h.2.1 i hi
  --> c : fmesh (i + 1) ^ 2 - fmesh i ^ 2 ≤ 1
  --> d : 1 ≤ flo (fmesh i ^ 2) (fmesh (i + 1) ^ 2 - fmesh i ^ 2) * ((1 - erf (0.54 * fmesh (i + 1))) / fmesh (i + 1))
  have u0 : 0 ≤ fmesh i := by unfold fmesh; /-> ⊢ 0 ≤ 5.9 * (↑i / 2000000) ^ 2 -/ positivity
  generalize fmesh i = u at *; generalize fmesh (i+1) = v at *
  --> u : ℝ;  a : u ≤ r;  u0 : 0 ≤ u;  v : ℝ;  b : r ≤ v;  c : v ^ 2 - u ^ 2 ≤ 1
  --> d : 1 ≤ flo (u ^ 2) (v ^ 2 - u ^ 2) * ((1 - erf (0.54 * v)) / v)
  have v0 := h0.trans_le b
  --> v0 : 0 < v
  have e {r} (h : 0 < r) : Rr r = (1-erf (0.54*r))/r := by rw [Rr, softCoulomb_eq_erf _ h.ne', sub_div]
  have m : erf (0.54*r) ≤ erf (0.54*v) := mul_le_mul_of_nonneg_left (intervalIntegral.integral_mono_interval le_rfl (by positivity) (by linarith) (.of_forall fun _ => exp_nonneg _) (by ci)) (by positivity)
  have R : Rr v ≤ Rr r := by
    have := Rr0 h0; rw [e h0, le_div_iff₀ h0, zero_mul] at this
    --> this : 0 ≤ 1 - erf (0.54 * r)
    rw [e h0, e v0]; /-> ⊢ (1 - erf (0.54 * v)) / v ≤ (1 - erf (0.54 * r)) / r -/ gcongr
  rw [← e v0] at d
  --> d : 1 ≤ flo (u ^ 2) (v ^ 2 - u ^ 2) * Rr v
  have t0 : 0 ≤ r^2-u^2 := by nlinarith
  have t1 : r^2-u^2 ≤ v^2-u^2 := by nlinarith
  have F : flo (u^2) (v^2-u^2) ≤ l_F r := by
    simp only [flo]
    --> ⊢ ∑ x ∈ range l_J, l_fc x * rexp (-l_fa x * u ^ 2) - (v ^ 2 - u ^ 2) * max 0 (∑ x ∈ range l_J, l_fc x * rexp (-l_fa x * u ^ 2) * l_fa x) - ∑ x ∈ range l_J, |l_fc x * rexp (-l_fa x * u ^ 2)| * (l_fa x * (v ^ 2 - u ^ 2)) ^ 2 ≤ l_F r
    refine le_trans (sub_le_sub_right (sub_le_sub_left ((mul_le_mul_of_nonneg_left (le_max_right 0 _) t0).trans (mul_le_mul_of_nonneg_right t1 (le_max_left _ _))) _) _) ?_
    --> ⊢ … - (r ^ 2 - u ^ 2) * ∑ x ∈ range l_J, … - … ≤ l_F r
    rw [mul_sum, ← sum_sub_distrib, ← sum_sub_distrib]; refine sl fun j hj => ?_
    --> j : ℕ;  hj : j < l_J
    --> ⊢ l_fc j * rexp (-l_fa j * u ^ 2) - (r ^ 2 - u ^ 2) * (l_fc j * rexp (-l_fa j * u ^ 2) * l_fa j) - |l_fc j * rexp (-l_fa j * u ^ 2)| * (l_fa j * (v ^ 2 - u ^ 2)) ^ 2 ≤ l_fc j * rexp (-l_fa j * r ^ 2)
    rw [show -l_fa j*r^2 = -l_fa j*u^2 + -l_fa j*(r^2-u^2) by ring, exp_add, ← mul_assoc (l_fc j)]
    --> ⊢ … ≤ l_fc j * rexp (-l_fa j * u ^ 2) * rexp (-l_fa j * (r ^ 2 - u ^ 2))
    generalize l_fc j*exp _ = w; generalize r^2-u^2 = t at *; generalize v^2-u^2 = D at *
    --> w t : ℝ;  t0 : 0 ≤ t;  D : ℝ;  c : D ≤ 1;  d : 1 ≤ flo (u ^ 2) D * Rr v;  t1 : t ≤ D
    --> ⊢ w - t * (w * l_fa j) - |w| * (l_fa j * D) ^ 2 ≤ w * rexp (-l_fa j * t)
    have q (x : ℝ) (h : x ≤ 1) : |exp x-1-x| ≤ x^2 := by
      rcases le_total (-1) x with k|k
      --> k : -1 ≤ x
      · exact abs_exp_sub_one_sub_id_le (abs_le.2 ⟨k,h⟩)
      --> k : x ≤ -1
      rw [abs_of_nonneg (by linarith [add_one_le_exp x])]; /-> ⊢ rexp x - 1 - x ≤ x ^ 2 -/ nlinarith [exp_le_one_iff.2 (show x ≤ 0 by linarith)]
    have k := (q (-l_fa j*t) (by nlinarith [(h.1 j hj).2])).trans (show _ ≤ (l_fa j*D)^2 by rw [mul_pow, mul_pow, neg_sq]; /-> ⊢ l_fa j ^ 2 * t ^ 2 ≤ l_fa j ^ 2 * D ^ 2 -/ gcongr)
    --> k : |rexp (-l_fa j * t) - 1 - -l_fa j * t| ≤ (l_fa j * D) ^ 2
    have k := mul_le_mul_of_nonneg_left k (abs_nonneg w)
    --> k : |w| * |rexp (-l_fa j * t) - 1 - -l_fa j * t| ≤ |w| * (l_fa j * D) ^ 2
    rw [← abs_mul] at k; /-> k : |w * (rexp (-l_fa j * t) - 1 - -l_fa j * t)| ≤ |w| * (l_fa j * D) ^ 2 -/ linarith [(abs_le.1 k).1]
  exact d.trans (mul_le_mul F R (Rr0 v0) ((pos_of_mul_pos_left (one_pos.trans_le d) (Rr0 v0)).le.trans F))
lemma F0 (h : Lower.Facts) {r} (h0 : 0 < r) : 0 ≤ l_F r := by
  rcases le_total r 5.9 with k|k
  --> k : r ≤ 5.9
  · exact (pos_of_mul_pos_left (one_pos.trans_le (FR h h0 k)) (Rr0 h0)).le
  --> k : 5.9 ≤ r
  have o : pmesh 0 = 5.9 := by simp [pmesh]
  have := (Minorant.sum (r₀ := pmesh 0) (n := 4) (J := l_J-1) fun j hj => minorant_gaussian (l_fc (j+1)) (sub_nonneg.2 (h.1 (j+1) (by omega)).1)).le (x := r) h.2.2.1.2 (by norm_num) (by linarith) h0 (by linarith) (.inl (by simp only [pmesh, if_true]))
  --> this : -l_fc 0 ≤ ∑ j ∈ range (l_J - 1), l_fc (j + 1) * rexp (-(l_fa (j + 1) - l_fa 0) * r ^ 2)
  refine (mul_nonneg (neg_le_iff_add_nonneg.1 this) (exp_nonneg (-l_fa 0*r^2))).trans_eq ?_
  --> ⊢ (∑ j ∈ range (l_J - 1), l_fc (j + 1) * rexp (-(l_fa (j + 1) - l_fa 0) * r ^ 2) + l_fc 0) * rexp (-l_fa 0 * r ^ 2) = l_F r
  conv_rhs => rw [l_F, GS, ← Nat.sub_add_cancel h.2.2.1.1, sum_range_succ']
  --> ⊢ … = ∑ k ∈ range (l_J - Nat.succ 0), l_fc (k + 1) * rexp (-l_fa (k + 1) * r ^ 2) + l_fc 0 * rexp (-l_fa 0 * r ^ 2)
  simp only [add_mul, sum_mul, mul_assoc, ← exp_add]; congr 1; /-> ⊢ ∑ x ∈ range (l_J - 1), l_fc (x + 1) * rexp (-(l_fa (x + 1) - l_fa 0) * r ^ 2 + -l_fa 0 * r ^ 2) = … -/ exact sc fun _ _ => by congr 2; /-> x✝¹ : ℕ;  x✝ : x✝¹ < l_J - 1  ⊢ -(l_fa (x✝¹ + 1) - l_fa 0) * r ^ 2 + -l_fa 0 * r ^ 2 = -l_fa (x✝¹ + 1) * r ^ 2 -/ ring
lemma HI.two {f : Space × Space → ℝ} {v} (h : HI f v) (c : Space) : HI (fun y : Config 2 => f (y 0-c, y 1-c)) v := by
  have m := volume_preserving_finTwoArrow Space
  --> m : MeasurePreserving (⇑MeasurableEquiv.finTwoArrow) volume volume
  exact ⟨(m.integrable_comp_of_integrable h.1).comp_sub_right fun _ => c, (integral_sub_right_eq_self (fun y : Config 2 => f (y 0, y 1)) fun _ => c).trans ((m.integral_comp' f).trans h.2)⟩
@[fun_prop] lemma slow_bw {X} [NormedAddCommGroup X] [MeasurableSpace X] {f : X → ℝ} (h : Measurable f) : Slow fun x => bw (f x) :=
  ⟨by fun_prop, 1, 0, fun x => by simpa [abs_of_nonneg (bw0 _)] using bw1 _⟩
def mo (c : Space) (p : ℕ) := md c (sh p) (p/11)
lemma mo_r (hL : LI.Facts) (c) {p} (h : p ∈ OO) : Rapid (mo c p) := md_r hL (by have := sh_lt h; omega) _ _
lemma two_body (h : Lower.Facts) (hB : Baz.Facts) (hL : LI.Facts) (c) {u : Config 2 → ℝ} (hu : Test u) :
    S4 OO (fun p q r s => Wc p q r s * ((∫ y, mo c p (y 0)*mo c q (y 1)*u y) * ∫ y, mo c r (y 0)*mo c s (y 1)*u y)) ≤ ∫ y, bw ‖y 0-c‖*bw ‖y 1-c‖*Rr ‖y 0-y 1‖*u y^2 := by
  obtain ⟨d,v,A,B⟩ := bazz hB hL fun s a t b => ∫ y, md c s a (y 0)*md c t b (y 1)*u y
  --> d : (_ : ℕ) × (_ : ℕ) × ℕ → ℝ;  v : ℝ
  --> A : HI (fun z => l_F ‖z.1 - z.2‖ * (∑ i ∈ II, d i * bI (pO z) i) ^ 2) v
  --> B : (S4 OO fun p q r s => Wc p q r s * ((∫ (y : Config 2), md c (sh p) (p / 11) (y 0) * md c (sh q) (q / 11) (y 1) * u y) * ∫ (y : Config 2), md c (sh r) (r / 11) (y 0) * md c (sh s) (s / 11) (y 1) * u y)) ≤ 2 * ∑ i ∈ II, d i * bI (fun s a t b => ∫ (y : Config 2), md c s a (y 0) * md c t b (y 1) * u y) i - v
  have C (i) (hi : i ∈ II) : HI (fun y : Config 2 => bI (pO (y 0-c, y 1-c)) i * (cut ‖y 0-c‖*cut ‖y 1-c‖*u y)) (bI (fun s a t b => ∫ y, md c s a (y 0)*md c t b (y 1)*u y) i) := by
    obtain ⟨x,y,-⟩ := jv hB (mem_II hi).1 (mem_II hi).2.2
    --> x : l_V (ja i.fst i.snd.snd);  y : l_V (jb i.fst i.snd.snd)
    simp only [bI, bv, sum_mul]
    refine HI.rs fun m _ => HI.rs fun n _ => ((HI.of _ ?_).mul _).cg (fun y => ?_) rfl
    --> m : ℕ;  x✝¹ : m < 2 * (ja i.fst i.snd.snd / 11) + 1;  n : ℕ
    --> x✝ : n < 2 * (jb i.fst i.snd.snd / 11) + 1
    --> ⊢ Integrable (fun x => md c (ja i.fst i.snd.snd) (ja i.fst i.snd.snd / 11 * (ja i.fst i.snd.snd / 11) + m) (x 0) * md c (jb i.fst i.snd.snd) (jb i.fst i.snd.snd / 11 * (jb i.fst i.snd.snd / 11) + n) (x 1) * u x) volume
    · have := (md_r hL x.1 (ja i.1 i.2.2/11*(ja i.1 i.2.2/11)+m) c); have := (md_r hL y.1 (jb i.1 i.2.2/11*(jb i.1 i.2.2/11)+n) c); /-> this✝ : Rapid (md c (ja i.fst i.snd.snd) (ja i.fst i.snd.snd / 11 * (ja i.fst i.snd.snd / 11) + m));  this : Rapid (md c (jb i.fst i.snd.snd) (jb i.fst i.snd.snd / 11 * (jb i.fst i.snd.snd / 11) + n)) -/ fun_prop
    --> m : ℕ;  x✝¹ : m < 2 * (ja i.fst i.snd.snd / 11) + 1;  n : ℕ
    --> x✝ : n < 2 * (jb i.fst i.snd.snd / 11) + 1;  y : Config 2  ⊢ (long)
    · simp only [pO, md]; ring
  refine B.trans ((((HI.sum fun i hi => (C i hi).mul (d i)).mul 2).sub (A.two c)).lea (.of _ (by unfold Rr; fun_prop)) ?_)
  --> ⊢ ∀ᵐ (x : Config 2), 2 * ∑ i ∈ II, d i * (bI (pO (x 0 - c, x 1 - c)) i * (cut ‖x 0 - c‖ * cut ‖x 1 - c‖ * u x)) - l_F ‖(x 0 - c, x 1 - c).1 - (x 0 - c, x 1 - c).2‖ * (∑ i ∈ II, d i * bI (pO (x 0 - c, x 1 - c)) i) ^ 2 ≤ bw ‖x 0 - c‖ * bw ‖x 1 - c‖ * Rr ‖x 0 - x 1‖ * u x ^ 2
  filter_upwards [ae_distinct] with y hy
  --> y : Config 2;  hy : ∀ (i j : Fin 2), i ≠ j → y i ≠ y j
  --> ⊢ 2 * ∑ i ∈ II, d i * (bI (pO (y 0 - c, y 1 - c)) i * (cut ‖y 0 - c‖ * cut ‖y 1 - c‖ * u y)) - l_F ‖y 0 - c - (y 1 - c)‖ * (∑ i ∈ II, d i * bI (pO (y 0 - c, y 1 - c)) i) ^ 2 ≤ bw ‖y 0 - c‖ * bw ‖y 1 - c‖ * Rr ‖y 0 - y 1‖ * u y ^ 2
  have p : 0 < ‖y 0-y 1‖ := norm_sub_pos_iff.2 (hy 0 1 (by decide))
  simp only [← mul_assoc (d _), ← sum_mul, sub_sub_sub_cancel_right]
  --> ⊢ 2 * (… * (cut ‖y 0 - c‖ * cut ‖y 1 - c‖ * u y)) - l_F ‖y 0 - y 1‖ * (∑ i ∈ II, d i * bI (pO (y 0 - c, y 1 - c)) i) ^ 2 ≤ …
  generalize ∑ i ∈ II, d i*bI _ i = T
  --> T : ℝ  ⊢ 2 * (T * …) - l_F ‖y 0 - y 1‖ * T ^ 2 ≤ …
  have f := F0 h p; have r := Rr0 p
  --> f : 0 ≤ l_F ‖y 0 - y 1‖;  r : 0 ≤ Rr ‖y 0 - y 1‖
  by_cases k : ‖y 0-c‖ ∈ Set.Ioc r0 2.95 ∧ ‖y 1-c‖ ∈ Set.Ioc r0 2.95
  --> k : ‖y 0 - c‖ ∈ Set.Ioc r0 2.95 ∧ ‖y 1 - c‖ ∈ Set.Ioc r0 2.95
  · simp only [cut, bw, k.1, k.2, k.1.2, k.2.2, if_true]
    --> ⊢ 2 * (T * (1 * 1 * u y)) - l_F ‖y 0 - y 1‖ * T ^ 2 ≤ 1 * 1 * Rr ‖y 0 - y 1‖ * u y ^ 2
    have := FR h p (by linarith [norm_sub_le_norm_sub_add_norm_sub (y 0) c (y 1), norm_sub_rev c (y 1), k.1.2, k.2.2])
    --> this : 1 ≤ l_F ‖y 0 - y 1‖ * Rr ‖y 0 - y 1‖
    refine le_of_mul_le_mul_left ?_ (pos_of_mul_pos_left (one_pos.trans_le this) r)
    --> ⊢ l_F ‖y 0 - y 1‖ * (2 * (T * (1 * 1 * u y)) - l_F ‖y 0 - y 1‖ * T ^ 2) ≤ l_F ‖y 0 - y 1‖ * (1 * 1 * Rr ‖y 0 - y 1‖ * u y ^ 2)
    linarith [sq_nonneg (l_F ‖y 0-y 1‖*T-u y), mul_le_mul_of_nonneg_right this (sq_nonneg (u y))]
  --> k : ¬(‖y 0 - c‖ ∈ Set.Ioc r0 2.95 ∧ ‖y 1 - c‖ ∈ Set.Ioc r0 2.95)
  rw [show cut ‖y 0-c‖*cut ‖y 1-c‖ = 0 by rcases not_and_or.1 k with k|k <;> simp only [cut, k, if_false] <;> simp]
  --> ⊢ 2 * (T * (0 * u y)) - l_F ‖y 0 - y 1‖ * T ^ 2 ≤ bw ‖y 0 - c‖ * bw ‖y 1 - c‖ * Rr ‖y 0 - y 1‖ * u y ^ 2
  linarith [mul_nonneg f (sq_nonneg T), mul_nonneg (mul_nonneg (mul_nonneg (bw0 ‖y 0-c‖) (bw0 ‖y 1-c‖)) r) (sq_nonneg (u y))]
lemma lS_HI (hL : LI.Facts) {p q} (hp : p ∈ OO) (hq : q ∈ OO) : HI (fun x => l_O (sh p) (p/11) x * l_O (sh q) (q/11) x) (lS p q) := by
  have a : sh p/11 < 7 := by have := sh_lt hp; /-> this : sh p < 77 -/ omega
  have b : sh q/11 < 7 := by have := sh_lt hq; /-> this : sh q < 77 -/ omega
  have := lO_t hL a (p/11); have := lO_t hL b (q/11)
  --> this✝ : Trial (l_O (sh p) (p / 11));  this : Trial (l_O (sh q) (q / 11))
  refine (and_iff_left_of_imp fun I => ?_).2 (by fun_prop)
  --> I : Integrable (fun x => l_O (sh p) (p / 11) x * l_O (sh q) (q / 11) x) volume
  --> ⊢ ∫ (x : Space), (fun x => l_O (sh p) (p / 11) x * l_O (sh q) (q / 11) x) x = lS p q
  refine (HH_orth (OO_a hp) (OO_a hq) _ _ I).trans (if_congr .rfl ?_ rfl)
  --> ⊢ ∫ (r : ℝ) in Set.Ioi 0, r ^ (2 * hl (p / 11) + 2) * (l_G (sh p) r * l_G (sh q) r) = ∑ i ∈ range (npr (sh p / 11)), ∑ j ∈ range (npr (sh q / 11)), l_c (sh p) i * l_c (sh q) j * (gi (2 * hl (p / 11) + 2) (l_e (sh p / 11) i + l_e (sh q / 11) j) / 2)
  have E := integral_comp_abs (f := fun r => r^(2*hl (p/11)+2)*(l_G (sh p) r*l_G (sh q) r))
  --> E : ∫ (x : ℝ), |x| ^ (2 * hl (p / 11) + 2) * (l_G (sh p) |x| * l_G (sh q) |x|) = 2 * ∫ (x : ℝ) in Set.Ioi 0, x ^ (2 * hl (p / 11) + 2) * (l_G (sh p) x * l_G (sh q) x)
  rw [((HI.rs fun i hi => HI.rs fun j hj => (gi_HI (2*hl (p/11)+2) (add_pos (hL.2.1 _ a i hi).1 (hL.2.1 _ b j hj).1)).mul (l_c (sh p) i*l_c (sh q) j)).cg (fun r => ?_) rfl).2] at E
  --> E : ∑ i ∈ range (npr (sh p / 11)), ∑ i_1 ∈ range (npr (sh q / 11)), l_c (sh p) i * l_c (sh q) i_1 * gi (2 * hl (p / 11) + 2) (l_e (sh p / 11) i + l_e (sh q / 11) i_1) = …
  · simp only [← mul_div_assoc, ← sum_div]; /-> ⊢ … = (∑ i ∈ range (npr (sh p / 11)), ∑ i_1 ∈ range (npr (sh q / 11)), l_c (sh p) i * l_c (sh q) i_1 * gi (2 * hl (p / 11) + 2) (l_e (sh p / 11) i + l_e (sh q / 11) i_1)) / 2 -/ linarith
  --> r : ℝ
  --> ⊢ |r| ^ (2 * hl (p / 11) + 2) * (l_G (sh p) |r| * l_G (sh q) |r|) = ∑ i ∈ range (npr (sh p / 11)), ∑ i_1 ∈ range (npr (sh q / 11)), l_c (sh p) i * l_c (sh q) i_1 * (r ^ (2 * hl (p / 11) + 2) * rexp (-(l_e (sh p / 11) i + l_e (sh q / 11) i_1) * r ^ 2))
  rw [l_G, l_G, GS, GS, sum_mul_sum]; simp only [mul_sum, pow_add, pow_mul, sq_abs, neg_add, add_mul, exp_add]; /-> ⊢ ∑ x ∈ range (npr (sh p / 11)), ∑ i ∈ range (npr (sh q / 11)), (r ^ 2) ^ hl (p / 11) * r ^ 2 * (l_c (sh p) x * rexp (-l_e (sh p / 11) x * r ^ 2) * (l_c (sh q) i * rexp (-l_e (sh q / 11) i * r ^ 2))) = ∑ x ∈ range (npr (sh p / 11)), ∑ x_1 ∈ range (npr (sh q / 11)), l_c (sh p) x * l_c (sh q) x_1 * ((r ^ 2) ^ hl (p / 11) * r ^ 2 * (rexp (-l_e (sh p / 11) x * r ^ 2) * rexp (-l_e (sh q / 11) x_1 * r ^ 2))) -/ sring
@[fun_prop] lemma vin_w (c : Space) : Weight fun x : Space => vin ‖x-c‖ := by unfold vin Vs wt; /-> ⊢ Weight fun x => bw ‖x - c‖ * (∑ j ∈ range 5, sq_ j * softCoulomb (smu j) ‖x - c‖ + 0.25 * (1 - min (‖x - c‖ ^ 2 / 17.405) (max 0 (10 * (‖x - c‖ - 1.7)))) - 10 / ‖x - c‖) -/ fun_prop
lemma atom_low (h : Lower.Facts) (hB : Baz.Facts) (hL : LI.Facts) (h1 : One.Facts) (hP : Pot.Facts) (hS : Sos.Facts) {ψ : Config 130 → ℝ} (pa : Pauli 65 ψ) (hψ : Test ψ) (nm : ∫ x, ψ x^2 = 1) (c : Space) :
    eatom ≤ ∑ i, ((∫ x, bw ‖x i-c‖/2*gradSqOf i ψ x) + (∫ x, vin ‖x i-c‖*ψ x^2)) + ∑ i, ∑ j ∈ Iio i, ∫ x, bw ‖x i-c‖*bw ‖x j-c‖*Rr ‖x i-x j‖*ψ x^2 := by
  let f (p) := if p ∈ OO then mo c p else fun _ => 0
  have fr (p) : Rapid (f p) := by simp only [f]; split_ifs with k; /-> k : p ∈ OO  ⊢ Rapid (mo c p) -/ exacts [mo_r hL c k, Rapid.zero]
  obtain ⟨g,G,R,eg,eG⟩ := ex_rdm pa hψ.trial.rapid nm OO (n := 539) (f := f) (fun p _ => fr p) fun d => by
    --> d : ℕ → ℝ
    change 0 ≤ quad _ _ d
    --> ⊢ 0 ≤ quad 539 (fun p q => SpinOrbitals.δ p q - ∫ (y : Space), f p y * f q y) d
    rw [quad_sub, sub_nonneg]; refine le_trans ?_ (quad_le h.2.2.2.1 d)
    --> ⊢ quad 539 (fun p q => ∫ (y : Space), f p y * f q y) d ≤ quad 539 (fun i j => if oc i = 1 ∧ oc j = 1 then lS i j else 0) d
    let e (p) (x : Space) := if p ∈ OO then l_O (sh p) (p/11) (x-c) else 0
    refine (HI.quad (fun p _ q _ => .of _ (by have := fr p; have := fr q; fun_prop)) d).le (HI.quad (f := fun p q x => e p x*e q x) (fun p hp q hq => ?_) d) fun x => ?_
    --> p : ℕ;  hp : p < 539;  q : ℕ;  hq : q < 539
    --> ⊢ HI (fun x => e p x * e q x) (if oc p = 1 ∧ oc q = 1 then lS p q else 0)
    · have m {p} (h : p < 539) : oc p = 1 ↔ p ∈ OO := by simp only [OO, mem_filter, mem_range, h, true_and]
      simp only [m hp, m hq, e]
      --> ⊢ HI (fun x => (if p ∈ OO then l_O (sh p) (p / 11) (x - c) else 0) * if q ∈ OO then l_O (sh q) (q / 11) (x - c) else 0) (if p ∈ OO ∧ q ∈ OO then lS p q else 0)
      by_cases a : p ∈ OO; swap; /-> a : p ∉ OO -/ simp [a, HI]
      --> a : p ∈ OO
      by_cases b : q ∈ OO; swap; /-> b : q ∉ OO -/ simp [b, HI]
      --> b : q ∈ OO
      simp only [a,b,and_self,if_true]
      --> ⊢ HI (fun x => l_O (sh p) (p / 11) (x - c) * l_O (sh q) (q / 11) (x - c)) (lS p q)
      exact ⟨(lS_HI hL a b).1.comp_sub_right c, (integral_sub_right_eq_self _ c).trans (lS_HI hL a b).2⟩
    --> x : Space  ⊢ quad 539 (fun i j => f i x * f j x) d ≤ quad 539 (fun i j => e i x * e j x) d
    have k (p) : f p x = cut ‖x-c‖*e p x := by simp only [f,e]; split_ifs; rfl; /-> h✝ : p ∉ OO  ⊢ (fun x => 0) x = cut ‖x - c‖ * 0 -/ simp
    simp only [← quad_sq]; simp only [k, cut]; /-> ⊢ (∑ x_1 ∈ range 539, d x_1 * ((if ‖x - c‖ ∈ Set.Ioc r0 2.95 then 1 else 0) * e x_1 x)) ^ 2 ≤ (∑ i ∈ range 539, d i * e i x) ^ 2 -/ split_ifs <;> simp [sq_nonneg]
  --> g : ℕ → ℕ → ℝ;  G : T4;  R : Rdm OO g G;  eg : ∀ p < 539, ∀ q < 539, g p q = ∑ i, rdm₁ ψ i (f p) (f q)
  --> eG : ∀ p < 539, ∀ q < 539, ∀ r < 539, ∀ s < 539, G p q r s = ∑ a ∈ range 2, ∑ b ∈ range 2, spinRdm₂ 65 ψ a b (f p) (f q) (f r) (f s)
  have lt {p} (h : p ∈ OO) := (mem_OO.1 h).1
  --> lt : ∀ {p : ℕ}, p ∈ OO → p < 539
  refine (sos hS R).trans (add_le_add ?_ ?_)
  --> ⊢ (S2 OO fun p q => hO p q * g p q) ≤ …
  · have : S2 OO (fun p q => hO p q*g p q) = ∑ i, S2 OO fun p q => Numerics.hO p q*rdm₁ ψ i (mo c p) (mo c q) := by
      rw [← S2_sum]; /-> ⊢ (S2 OO fun p q => hO p q * g p q) = S2 OO fun p q => ∑ i, hO p q * rdm₁ ψ i (mo c p) (mo c q) -/ exact sum_congr rfl fun p hp => sum_congr rfl fun q hq => by simp only [eg p (lt hp) q (lt hq), f, hp, hq, if_true, mul_sum]
    rw [this]; refine sum_le_sum fun i _ => ?_
    --> i : Fin 130;  x✝ : i ∈ univ  ⊢ (S2 OO fun p q => hO p q * rdm₁ ψ i (mo c p) (mo c q)) ≤ … + …
    have L := (Slice.Lifts.sum OO fun p hp => Slice.Lifts.sum OO fun q hq => ((Slice.one i).lifts_overlaps (f := mo c p) (g := mo c q) hψ.trial.rapid (by have := mo_r hL c hp; fun_prop) (by have := mo_r hL c hq; fun_prop)).const_mul (Numerics.hO p q)).le
      ((lifts_gradSq hψ i (w := fun y => bw ‖y-c‖/2) (by fun_prop)).add ((Slice.one i).lifts_mean hψ.trial.rapid (vin_w c)))
    refine le_trans (le_of_eq (by simp [S2])) (L fun x => ?_)
    --> x : Config 130
    --> ⊢ ∑ a ∈ OO, ∑ a_1 ∈ OO, hO a a_1 * ((∫ (y : Space), mo c a y * (fun y => ψ ((Slice.one i).put x y)) y) * ∫ (y : Space), mo c a_1 y * (fun y => ψ ((Slice.one i).put x y)) y) ≤ (∫ (y : Space), bw ‖y - c‖ / 2 * gradSq (fun y => ψ ((Slice.one i).put x y)) y) + ∫ (y : Space), vin ‖y - c‖ * (fun y => ψ ((Slice.one i).put x y)) y ^ 2
    have hu := (Slice.one i).test hψ x
    --> hu : Test fun y => ψ ((Slice.one i).put x y)
    generalize hu' : (fun y => ψ ((Slice.one i).put x y)) = u at hu ⊢
    --> u : Space → ℝ;  hu' : (fun y => ψ ((Slice.one i).put x y)) = u;  hu : Test u
    --> ⊢ ∑ a ∈ OO, ∑ a_1 ∈ OO, hO a a_1 * ((∫ (y : Space), mo c a y * u y) * ∫ (y : Space), mo c a_1 y * u y) ≤ (∫ (y : Space), bw ‖y - c‖ / 2 * gradSq u y) + ∫ (y : Space), vin ‖y - c‖ * u y ^ 2
    skip
    refine le_trans (le_of_eq ?_) ((one_body h1 hP hL c hu).trans_eq ?_)
    --> ⊢ … = ∑ a ∈ range 49, quad (npr (hl a)) (hd1 (hl a)) fun i => ∫ (x : Space), md c (11 * hl a + i) a x * u x
    · simp only [sum_OO]; refine sc fun a ha => sc fun i hi => ?_
      --> x✝ : i✝ ∈ univ;  hu' : (fun y => ψ ((Slice.one i✝).put x y)) = u;  a : ℕ;  ha : a < 49;  i : ℕ
      --> hi : i < npr (hl a)
      --> ⊢ ∑ a_1 ∈ range 49, ∑ i_1 ∈ range (npr (hl a_1)), hO (11 * a + i) (11 * a_1 + i_1) * ((∫ (y : Space), mo c (11 * a + i) y * u y) * ∫ (y : Space), mo c (11 * a_1 + i_1) y * u y) = ∑ j ∈ range (npr (hl a)), (fun i => …) i * hd1 (hl a) i j * (fun i => ∫ (x : Space), md c (11 * hl a + i) a x * u x) j
      rw [sum_eq_single_of_mem a (mem_range.2 ha) fun b _ n => sum_eq_zero fun j hj => by simp only [Numerics.hO, dm11 hi, dm11 (mem_range.1 hj), n.symm, if_false, zero_mul]]
      --> ⊢ ∑ x ∈ range (npr (hl a)), hO (11 * a + i) (11 * a + x) * (… * ∫ (y : Space), mo c (11 * a + x) y * u y) = …
      exact sc fun j hj => by simp only [Numerics.hO, mo, dm11 hi, dm11 hj, sh_eq hi, sh_eq hj, if_true]; /-> j : ℕ;  hj : j < npr (hl a)  ⊢ hd1 (hl a) i j * ((∫ (y : Space), md c (11 * hl a + i) a y * u y) * ∫ (y : Space), md c (11 * hl a + j) a y * u y) = (∫ (y : Space), md c (11 * hl a + i) a y * u y) * hd1 (hl a) i j * ∫ (y : Space), md c (11 * hl a + j) a y * u y -/ ring
    --> ⊢ ∫ (x : Space), bw ‖x - c‖ * (gradSq u x / 2) + vin ‖x - c‖ * u x ^ 2 = …
    · rw [← integral_add (by fun_prop) (by unfold vin Vs wt; fun_prop)]; congr 1; ext y; /-> y : Space  ⊢ bw ‖y - c‖ * (gradSq u y / 2) + vin ‖y - c‖ * u y ^ 2 = bw ‖y - c‖ / 2 * gradSq u y + vin ‖y - c‖ * u y ^ 2 -/ ring
  --> ⊢ (S4 OO fun p q r s => Wc p q r s * G p q r s) / 2 ≤ …
  have P := sl (n := 2) fun a _ => sl (n := 2) fun b _ => lift_pairs (I := OO ×ˢ OO) (M := fun x y => Wc x.1 x.2 y.1 y.2) (f := fun x => mo c x.1) (g := fun x => mo c x.2)
    (w := fun y => bw ‖y 0-c‖*bw ‖y 1-c‖*Rr ‖y 0-y 1‖) a b pa hψ (by unfold Rr; fun_prop) (fun x hx => ⟨mo_r hL c (mem_product.1 hx).1, mo_r hL c (mem_product.1 hx).2⟩)
    fun u hu _ => by simpa only [sum_product, S4] using two_body h hB hL c hu
  --> P : ∑ i ∈ range 2, ∑ i_1 ∈ range 2, ∑ a ∈ OO ×ˢ OO, ∑ b ∈ OO ×ˢ OO, Wc a.1 a.2 b.1 b.2 * spinRdm₂ 65 ψ i i_1 (mo c a.1) (mo c a.2) (mo c b.1) (mo c b.2) ≤ ∑ i ∈ range 2, ∑ i_1 ∈ range 2, ∑ i with spin 65 i = i, ∑ j with spin 65 j = i_1 ∧ j ≠ i, ∫ (x : Config 130), bw ‖![x i, x j] 0 - c‖ * bw ‖![x i, x j] 1 - c‖ * Rr ‖![x i, x j] 0 - ![x i, x j] 1‖ * ψ x ^ 2
  rw [← sum_pairs_by_spin] at P
  --> P : … ≤ ∑ i, ∑ j < i, ((∫ (x : Config 130), …) + ∫ (x : Config 130), bw ‖![x j, x i] 0 - c‖ * bw ‖![x j, x i] 1 - c‖ * Rr ‖![x j, x i] 0 - ![x j, x i] 1‖ * ψ x ^ 2)
  rw [div_le_iff₀ two_pos]; refine le_trans ?_ (P.trans_eq ?_)
  --> ⊢ … ≤ ∑ i ∈ range 2, ∑ i_1 ∈ range 2, ∑ a ∈ OO ×ˢ OO, ∑ b ∈ OO ×ˢ OO, Wc a.1 a.2 b.1 b.2 * spinRdm₂ 65 ψ i i_1 (mo c a.1) (mo c a.2) (mo c b.1) (mo c b.2)
  · refine (S4_le (g := fun p q r s => ∑ a ∈ range 2, ∑ b ∈ range 2, Wc p q r s*spinRdm₂ 65 ψ a b (mo c p) (mo c q) (mo c r) (mo c s)) fun p hp q hq r hr s hs => ?_).trans_eq ?_
    --> p : ℕ;  hp : p ∈ OO;  q : ℕ;  hq : q ∈ OO;  r : ℕ;  hr : r ∈ OO;  s : ℕ;  hs : s ∈ OO
    --> ⊢ Wc p q r s * G p q r s ≤ ∑ a ∈ range 2, ∑ b ∈ range 2, Wc p q r s * spinRdm₂ 65 ψ a b (mo c p) (mo c q) (mo c r) (mo c s)
    · simp only [eG p (lt hp) q (lt hq) r (lt hr) s (lt hs), f, hp, hq, hr, hs, if_true, mul_sum, le_refl]
    --> ⊢ (S4 OO fun p q r s => ∑ a ∈ range 2, ∑ b ∈ range 2, Wc p q r s * spinRdm₂ 65 ψ a b (mo c p) (mo c q) (mo c r) (mo c s)) = …
    · simp only [S4_sum]; /-> ⊢ (∑ x ∈ range 2, ∑ i ∈ range 2, S4 OO fun p q r s => Wc p q r s * spinRdm₂ 65 ψ x i (mo c p) (mo c q) (mo c r) (mo c s)) = … -/ simp only [S4, sum_product]
  --> ⊢ ∑ i, ∑ j < i, ((∫ (x : Config 130), bw ‖![x i, x j] 0 - c‖ * bw ‖![x i, x j] 1 - c‖ * Rr ‖![x i, x j] 0 - ![x i, x j] 1‖ * ψ x ^ 2) + ∫ (x : Config 130), bw ‖![x j, x i] 0 - c‖ * bw ‖![x j, x i] 1 - c‖ * Rr ‖![x j, x i] 0 - ![x j, x i] 1‖ * ψ x ^ 2) = (∑ i, …) * 2
  simp only [sum_mul]; refine sum_congr rfl fun i _ => sum_congr rfl fun j _ => ?_
  --> i : Fin 130;  x✝¹ : i ∈ univ;  j : Fin 130;  x✝ : j ∈ Iio i  ⊢ … + … = (∫ (x : Config 130), …) * 2
  rw [mul_two]; congr 2; ext x; simp only [Matrix.cons_val]; rw [norm_sub_rev (x j) (x i)]; /-> x : Config 130  ⊢ bw ‖x j - c‖ * bw ‖x i - c‖ * Rr ‖x i - x j‖ * ψ x ^ 2 = … -/ ring
theorem lower (h : Lower.Facts) (hB : Baz.Facts) (hL : LI.Facts) (h1 : One.Facts) (hP : Pot.Facts) (hS : Sos.Facts) : Claim (ebase + 13*eatom) := by
  refine (regular_molecule _ _ _).le_groundEnergy_iff_states.2 fun ψ ⟨s,k,pa,nm⟩ => ?_
  --> ψ : (Fin 130 → Space) → ℝ;  x✝ : (molecule 130 65 nuclei).IsState ψ;  s : ContDiff ℝ (↑⊤) ψ
  --> k : HasCompactSupport ψ;  pa : (molecule 130 65 nuclei).Allowed ψ
  --> nm : ∫ (x : Fin 130 → Space), ψ x ^ 2 = 1  ⊢ ebase + 13 * eatom ≤ (molecule 130 65 nuclei).energy ψ
  have hψ : Test ψ := ⟨s,k⟩
  have A := sl (n := 13) fun a _ => atom_low h hB hL h1 hP hS pa hψ nm (ctr a)
  --> A : ∑ i ∈ range 13, eatom ≤ ∑ i ∈ range 13, (∑ i_1, ((∫ (x : Config 130), bw ‖x i_1 - ctr i‖ / 2 * gradSqOf i_1 ψ x) + ∫ (x : Config 130), vin ‖x i_1 - ctr i‖ * ψ x ^ 2) + ∑ i_1, ∑ j < i_1, ∫ (x : Config 130), bw ‖x i_1 - ctr i‖ * bw ‖x j - ctr i‖ * Rr ‖x i_1 - x j‖ * ψ x ^ 2)
  rw [sum_const, card_range, nsmul_eq_mul] at A
  --> A : ↑13 * eatom ≤ …
  refine le_trans (add_le_add (mul_one ebase).ge A) ?_
  --> ⊢ ebase * 1 + ∑ i ∈ range 13, (∑ i_1, ((∫ (x : Config 130), bw ‖x i_1 - ctr i‖ / 2 * gradSqOf i_1 ψ x) + ∫ (x : Config 130), vin ‖x i_1 - ctr i‖ * ψ x ^ 2) + ∑ i_1, ∑ j < i_1, ∫ (x : Config 130), bw ‖x i_1 - ctr i‖ * bw ‖x j - ctr i‖ * Rr ‖x i_1 - x j‖ * ψ x ^ 2) ≤ (molecule 130 65 nuclei).energy ψ
  refine ((HI.mul ⟨by fun_prop, nm⟩ ebase).add (HI.rs fun a _ => (HI.sum fun i _ => (HI.of _ (by fun_prop)).add (.of _ (by unfold vin Vs wt; fun_prop))).add (HI.sum fun i _ => HI.sum fun j _ => .of _ (by unfold Rr; fun_prop)))).lea (.of _ (by fun_prop)) ?_
  --> ⊢ ∀ᵐ (x : Fin 130 → Space), ebase * ψ x ^ 2 + ∑ i ∈ range 13, (∑ i_1, (… + vin ‖x i_1 - ctr i‖ * ψ x ^ 2) + ∑ i_1, ∑ i_2 < i_1, bw ‖x i_1 - ctr i‖ * bw ‖x i_2 - ctr i‖ * Rr ‖x i_1 - x i_2‖ * ψ x ^ 2) ≤ kinetic (molecule 130 65 nuclei).mass ψ x + (molecule 130 65 nuclei).potential x * ψ x ^ 2
  filter_upwards [ae_distinct] with x hx
  --> x : Fin 130 → Space;  hx : ∀ (i j : Fin 130), i ≠ j → x i ≠ x j
  refine le_trans ?_ (add_le_add le_rfl (mul_le_mul_of_nonneg_right (pot_low hP x) (sq_nonneg (ψ x))))
  --> ⊢ … ≤ … + (ebase + ∑ i, (∑ a ∈ range 13, vin ‖x i - ctr a‖ + ∑ j < i, Rr ‖x i - x j‖)) * ψ x ^ 2
  rw [kinetic_eq, add_mul, add_left_comm]; refine add_le_add le_rfl ?_
  --> ⊢ … ≤ ∑ i, gradSqOf i ψ x / (2 * (molecule 130 65 nuclei).mass i) + (∑ i, …) * ψ x ^ 2
  simp only [sum_mul, ← sum_add_distrib]; rw [sum_comm]; refine sum_le_sum fun i _ => ?_
  --> i : Fin 130;  x✝ : i ∈ univ
  --> ⊢ ∑ x_1 ∈ range 13, (bw ‖x i - ctr x_1‖ / 2 * gradSqOf i ψ x + vin ‖x i - ctr x_1‖ * ψ x ^ 2 + ∑ i_1 < i, bw ‖x i - ctr x_1‖ * bw ‖x i_1 - ctr x_1‖ * Rr ‖x i - x i_1‖ * ψ x ^ 2) ≤ … + … * ψ x ^ 2
  rw [sum_add_distrib, sum_add_distrib, sum_comm, add_mul, add_assoc]; simp only [← sum_mul, ← sum_div]
  --> ⊢ (∑ i_1 ∈ range 13, bw ‖x i - ctr i_1‖) / 2 * gradSqOf i ψ x + ((∑ i_1 ∈ range 13, vin ‖x i - ctr i_1‖) * ψ x ^ 2 + (∑ i_1 < i, (∑ i_2 ∈ range 13, bw ‖x i - ctr i_2‖ * bw ‖x i_1 - ctr i_2‖) * Rr ‖x i - x i_1‖) * ψ x ^ 2) ≤ … + ((∑ i_1 ∈ range 13, vin ‖x i - ctr i_1‖) * ψ x ^ 2 + (∑ j < i, Rr ‖x i - x j‖) * ψ x ^ 2)
  refine add_le_add ?_ (add_le_add le_rfl (mul_le_mul_of_nonneg_right (sum_le_sum fun j hj => ?_) (sq_nonneg _)))
  --> ⊢ (∑ i_1 ∈ range 13, bw ‖x i - ctr i_1‖) / 2 * gradSqOf i ψ x ≤ gradSqOf i ψ x / (2 * (molecule 130 65 nuclei).mass i)
  · have : 0 ≤ gradSqOf i ψ x := by unfold gradSqOf; /-> ⊢ 0 ≤ ∑ k, pd (unitOf i k) ψ x ^ 2 -/ positivity
    simp only [molecule]; /-> ⊢ (∑ i_1 ∈ range 13, bw ‖x i - ctr i_1‖) / 2 * gradSqOf i ψ x ≤ gradSqOf i ψ x / (2 * 1) -/ nlinarith [bw_sum (x i)]
  --> j : Fin 130;  hj : j ∈ Iio i
  --> ⊢ (∑ i_1 ∈ range 13, bw ‖x i - ctr i_1‖ * bw ‖x j - ctr i_1‖) * Rr ‖x i - x j‖ ≤ Rr ‖x i - x j‖
  exact mul_le_of_le_one_left (Rr0 (norm_sub_pos_iff.2 (hx i j (mem_Iio.1 hj).ne'))) ((sl fun a _ => mul_le_of_le_one_right (bw0 _) (bw1 _)).trans (bw_sum (x i)))
end
end

-- Module UO
def UO.Facts : Prop :=
  (∀ «l» : ℕ, «l» < (5 : ℕ) → (((Numerics.«u_n» «l») ≤ (Numerics.«upr» «l»)) ∧ ((∀ «i» : ℕ, «i» < (Numerics.«upr» «l») → ((0 : ℝ) < (Numerics.«u_e» «l» «i»))) ∧ (∀ «i» : ℕ, «i» < (Numerics.«u_n» «l») → ((0 : ℝ) < (Numerics.«uW» «l» «i» «i»)))))) ∧
  True
section
noncomputable section
open QM Numerics Finset Real
lemma bi_int (n : ℕ) {p : ℝ} (hp : 0 < p) : ∫ x in (0:ℝ)..2.95, x^n*exp (-p*x^2) = bi n p := by
  have R (n : ℕ) : ∫ x in (0:ℝ)..2.95, x^(n+1)*exp (-p*x^2) = (n*(∫ x in (0:ℝ)..2.95, x^(n-1)*exp (-p*x^2)) + 0^n - 2.95^n*exp (-p*2.95^2))/(2*p) := by
    have := intervalIntegral.integral_eq_sub_of_hasDerivAt (a := 0) (b := 2.95) (fun x _ => dgs n p x) (by ci)
    --> this : ∫ (y : ℝ) in 0..2.95, ↑n * (y ^ (n - 1) * rexp (-p * y ^ 2)) - 2 * p * (y ^ (n + 1) * rexp (-p * y ^ 2)) = 2.95 ^ n * rexp (-p * 2.95 ^ 2) - 0 ^ n * rexp (-p * 0 ^ 2)
    rw [intervalIntegral.integral_sub (by ci) (by ci), intervalIntegral.integral_const_mul, intervalIntegral.integral_const_mul, show exp (-p*0^2) = 1 by simp] at this
    --> this : (↑n * ∫ (x : ℝ) in 0..2.95, x ^ (n - 1) * rexp (-p * x ^ 2)) - 2 * p * ∫ (x : ℝ) in 0..2.95, x ^ (n + 1) * rexp (-p * x ^ 2) = 2.95 ^ n * rexp (-p * 2.95 ^ 2) - 0 ^ n * 1
    rw [eq_div_iff (by positivity)]; /-> ⊢ (∫ (x : ℝ) in 0..2.95, x ^ (n + 1) * rexp (-p * x ^ 2)) * (2 * p) = … - 2.95 ^ n * rexp (-p * 2.95 ^ 2) -/ linarith
  induction n using Nat.twoStepInduction with
  --> ⊢ ∫ (x : ℝ) in 0..2.95, x ^ 0 * rexp (-p * x ^ 2) = bi 0 p
  | zero => rw [bi]; have := intervalIntegral.mul_integral_comp_mul_left (a := 0) (b := 1) (c := 2.95) (f := fun x => exp (-p*x^2)); rw [mul_zero, mul_one] at this; simp only [if_true, pow_zero, one_mul, boys, mul_zero, mul_pow, mul_assoc, neg_mul]; simp only [neg_mul, mul_pow] at this; /-> this : 2.95 * ∫ (x : ℝ) in 0..1, rexp (-(p * (2.95 ^ 2 * x ^ 2))) = ∫ (x : ℝ) in 0..2.95, rexp (-(p * x ^ 2))  ⊢ ∫ (x : ℝ) in 0..2.95, rexp (-(p * x ^ 2)) = 2.95 * ∫ (t : ℝ) in 0..1, rexp (-(p * (2.95 ^ 2 * t ^ 2))) -/ exact this.symm
  --> ⊢ ∫ (x : ℝ) in 0..2.95, x ^ 1 * rexp (-p * x ^ 2) = bi 1 p
  | one => rw [R 0, bi]; /-> ⊢ ((↑0 * ∫ (x : ℝ) in 0..2.95, x ^ (0 - 1) * rexp (-p * x ^ 2)) + 0 ^ 0 - 2.95 ^ 0 * rexp (-p * 2.95 ^ 2)) / (2 * p) = if 1 = 0 then 2.95 * boys 0 (p * 2.95 ^ 2) else if 1 = 1 then (1 - rexp (-p * 2.95 ^ 2)) / (2 * p) else (↑(1 - 1) * bi (1 - 2) p - 2.95 ^ (1 - 1) * rexp (-p * 2.95 ^ 2)) / (2 * p) -/ simp
  --> h : ∫ (x : ℝ) in 0..2.95, x ^ n * rexp (-p * x ^ 2) = bi n p
  --> a✝ : ∫ (x : ℝ) in 0..2.95, x ^ (n + 1) * rexp (-p * x ^ 2) = bi (n + 1) p
  --> ⊢ ∫ (x : ℝ) in 0..2.95, x ^ (n + 2) * rexp (-p * x ^ 2) = bi (n + 2) p
  | more n h _ => rw [R, Nat.add_sub_cancel, h, bi.eq_1 (n+2)]; /-> ⊢ (↑(n + 1) * bi n p + 0 ^ (n + 1) - 2.95 ^ (n + 1) * rexp (-p * 2.95 ^ 2)) / (2 * p) = if n + 2 = 0 then 2.95 * boys 0 (p * 2.95 ^ 2) else if n + 2 = 1 then (1 - rexp (-p * 2.95 ^ 2)) / (2 * p) else (↑(n + 2 - 1) * bi (n + 2 - 2) p - 2.95 ^ (n + 2 - 1) * rexp (-p * 2.95 ^ 2)) / (2 * p) -/ simp
def uf (n : ℕ) (e c : ℕ → ℝ) (a : ℕ) (x : Space) := bw ‖x‖ * GS n c e ‖x‖ * HH a x
variable {n m a b : ℕ} {e f c d : ℕ → ℝ}
lemma uf_t (he : ∀ i < n, 0 < e i) (z : GS n c e 2.95 = 0) : Trial (uf n e c a) := by
  let B : ContDiffBump (0:Space) := ⟨3,4,by norm_num,by norm_num⟩
  have t : Tempered fun x : Space => GS n c e (min ‖x‖ 2.95) := Tempered.sum _ fun i hi => (Tempered.const _).mul
    (Tempered.exp (by fun_prop) 0 fun x => mul_nonpos_of_nonpos_of_nonneg (by linarith [he i (mem_range.1 hi)]) (sq_nonneg _))
  convert ((Test.trial ⟨B.contDiff, B.hasCompactSupport⟩).mul_tempered t).mul_tempered (HH_t a) using 2 with x
  --> x : Space  ⊢ uf n e c a x = ↑B x * GS n c e (min ‖x‖ 2.95) * HH a x
  rw [uf, bw]; split_ifs with h
  --> h : ‖x‖ ≤ 2.95  ⊢ 1 * GS n c e ‖x‖ * HH a x = ↑B x * GS n c e (min ‖x‖ 2.95) * HH a x
  · rw [min_eq_left h, B.one_of_mem_closedBall (by simp [B]; /-> ⊢ ‖x‖ ≤ 3 -/ linarith)]
  --> h : ¬‖x‖ ≤ 2.95  ⊢ 0 * GS n c e ‖x‖ * HH a x = ↑B x * GS n c e (min ‖x‖ 2.95) * HH a x
  · simp [min_eq_right (not_le.1 h).le, z]
lemma uf_int (he : ∀ i < n, 0 < e i) (z : GS n c e 2.95 = 0) (ha : a < 49) (hb : b < 49) (k : ℕ) {p} (hp : 0 < p) :
    HI (fun x => uf n e c a x * (‖x‖^k/‖x‖*exp (-p*‖x‖^2)*HH b x)) (if a = b then ∑ i ∈ range n, c i*bi (2*hl a+(k+1)) (e i+p) else 0) := by
  have := uf_t (a := a) he z
  --> this : Trial (uf n e c a)
  refine (and_iff_left_of_imp fun I => ?_).2 (by fun_prop (disch := positivity))
  --> I : Integrable (fun x => uf n e c a x * (‖x‖ ^ k / ‖x‖ * rexp (-p * ‖x‖ ^ 2) * HH b x)) volume
  --> ⊢ ∫ (x : Space), … x = if a = b then … else 0
  refine (HH_orth ha hb (fun r => bw r*GS n c e r) (fun r => r^k/r*exp (-p*r^2)) I).trans (if_congr .rfl ?_ rfl)
  --> ⊢ ∫ (r : ℝ) in Set.Ioi 0, r ^ (2 * hl a + 2) * (bw r * GS n c e r * (r ^ k / r * rexp (-p * r ^ 2))) = …
  rw [← sc fun i hi => (intervalIntegral.integral_const_mul _ _).trans (congrArg (c i * ·) (bi_int _ (add_pos (he i hi) hp))), ← intervalIntegral.integral_finsetSum fun _ _ => by ci,
    intervalIntegral.integral_of_le (by norm_num), ← Set.Ioi_inter_Iic, ← setIntegral_indicator measurableSet_Iic]
  --> ⊢ … = ∫ (x : ℝ) in Set.Ioi 0, (Set.Iic 2.95).indicator (fun x => ∑ i ∈ range n, c i * (x ^ (2 * hl a + (k + 1)) * rexp (-(e i + p) * x ^ 2))) x ∂volume
  refine setIntegral_congr_fun measurableSet_Ioi fun r (hr : 0 < r) => ?_
  --> r : ℝ;  hr : 0 < r  ⊢ … = (Set.Iic 2.95).indicator … r
  simp only [bw, Set.indicator, Set.mem_Iic]; split_ifs; swap; /-> h✝ : ¬r ≤ 2.95  ⊢ r ^ (2 * hl a + 2) * (0 * GS n c e r * (r ^ k / r * rexp (-p * r ^ 2))) = 0 -/ simp
  --> h✝ : r ≤ 2.95
  --> ⊢ r ^ (2 * hl a + 2) * (1 * GS n c e r * (r ^ k / r * rexp (-p * r ^ 2))) = ∑ i ∈ range n, c i * (r ^ (2 * hl a + (k + 1)) * rexp (-(e i + p) * r ^ 2))
  simp only [GS, mul_sum, sum_mul, neg_add, add_mul, exp_add]; /-> ⊢ ∑ i ∈ range n, r ^ (2 * hl a + 2) * (1 * (c i * rexp (-e i * r ^ 2)) * (r ^ k / r * rexp (-p * r ^ 2))) = ∑ x ∈ range n, c x * (r ^ (2 * hl a + (k + 1)) * (rexp (-e x * r ^ 2) * rexp (-p * r ^ 2))) -/ exact sc fun _ _ => by field_simp; /-> x✝ : x✝¹ < n  ⊢ r ^ (2 * hl a + 2) * c x✝¹ * r ^ k = c x✝¹ * r * r ^ (2 * hl a + (k + 1)) -/ ring
lemma uf_uf (x) : uf n e c a x * uf m f d b x = uf n e c a x * ∑ j ∈ range m, d j*(exp (-f j*‖x‖^2)*HH b x) := by
  simp only [uf, bw, ← mul_assoc (d _), ← sum_mul, GS]; /-> ⊢ ((if ‖x‖ ≤ 2.95 then 1 else 0) * ∑ i ∈ range n, c i * rexp (-e i * ‖x‖ ^ 2)) * HH a x * (((if ‖x‖ ≤ 2.95 then 1 else 0) * ∑ i ∈ range m, d i * rexp (-f i * ‖x‖ ^ 2)) * HH b x) = ((if ‖x‖ ≤ 2.95 then 1 else 0) * ∑ i ∈ range n, c i * rexp (-e i * ‖x‖ ^ 2)) * HH a x * ((∑ i ∈ range m, d i * rexp (-f i * ‖x‖ ^ 2)) * HH b x) -/ split_ifs <;> ring
lemma uf_ov (he : ∀ i < n, 0 < e i) (hf : ∀ i < m, 0 < f i) (z : GS n c e 2.95 = 0) (ha : a < 49) (hb : b < 49) :
    ∫ x, uf n e c a x*uf m f d b x = if a = b then ∑ i ∈ range n, ∑ j ∈ range m, c i*d j*bi (2*hl a+2) (e i+f j) else 0 := by
  refine (integral_congr_ae ?_).trans ((HI.rs fun j hj => (uf_int he z ha hb 1 (hf j hj)).mul (d j)).2.trans ?_)
  --> ⊢ (fun x => uf n e c a x * uf m f d b x) =ᵐ[volume] fun x => ∑ i ∈ range m, d i * (uf n e c a x * (‖x‖ ^ 1 / ‖x‖ * rexp (-f i * ‖x‖ ^ 2) * HH b x))
  · filter_upwards [volume.ae_ne 0] with x hx
    --> x : Space;  hx : x ≠ 0  ⊢ uf n e c a x * uf m f d b x = …
    rw [uf_uf, mul_sum, pow_one, div_self (by simpa)]; /-> ⊢ ∑ i ∈ range m, uf n e c a x * (d i * (rexp (-f i * ‖x‖ ^ 2) * HH b x)) = ∑ i ∈ range m, d i * (uf n e c a x * (1 * rexp (-f i * ‖x‖ ^ 2) * HH b x)) -/ sring
  --> ⊢ (∑ i ∈ range m, d i * if a = b then ∑ i_1 ∈ range n, c i_1 * bi (2 * hl a + (1 + 1)) (e i_1 + f i) else 0) = …
  split_ifs; swap; /-> h✝ : ¬a = b  ⊢ ∑ x ∈ range m, d x * 0 = 0 -/ simp
  --> h✝ : a = b  ⊢ ∑ x ∈ range m, d x * ∑ i ∈ range n, c i * bi (2 * hl a + (1 + 1)) (e i + f x) = …
  rw [sum_comm]; simp only [mul_sum]; /-> ⊢ ∑ x ∈ range m, ∑ i ∈ range n, d x * (c i * bi (2 * hl a + (1 + 1)) (e i + f x)) = ∑ y ∈ range m, ∑ x ∈ range n, c x * d y * bi (2 * hl a + 2) (e x + f y) -/ sring
lemma gH (hb : b < 49) {p : ℝ} (hp : 0 < p) (k) : pd (unit k) (fun x : Space => exp (-p*‖x‖^2)*HH b x) = fun x => exp (-p*‖x‖^2)*(pd (unit k) (HH b) x - 2*p*x k*HH b x) := by
  have := (HH_s b).differentiable (by simp)
  --> this : Differentiable ℝ (HH b)
  ext x; simp (disch := fun_prop) only [pd_mul, pd_exp, pd_const, nsq, pd_add, pd_pow, pd_coord]
  --> x : Space  ⊢ (long)
  fin_cases k <;> simp <;> ring
lemma HH_pd (hb : b < 49) (v) : Tempered (pd v (HH b)) := by
  have e (k : Fin 3) (x : Space) : pd v (fun x : Space => x k) x = v k := congrArg (· v) (EuclideanSpace.proj (𝕜 := ℝ) k).fderiv
  change Tempered fun x => pd v (HH b) x
  rw [funext (HH_eq b hb)]
  --> ⊢ Tempered fun x => pd v (fun x => ∑ t ∈ range (hnt b), hco b t * ∏ k, x.ofLp k ^ hex b t ↑k) x
  simp (disch := first | fun_prop | (intros; fun_prop)) only [Fin.prod_univ_three, pd_sum, pd_mul, pd_const, pd_pow, e]; fun_prop
lemma kin_p {u : Space → ℝ} (hu : Trial u) (hb : b < 49) {p : ℝ} (hp : 0 < p) :
    HI (fun x => ∑ k, pd (unit k) u x*pd (unit k) (fun x : Space => exp (-p*‖x‖^2)*HH b x) x) (∫ x, u x*(((4*hl b+6)*p-4*p^2*‖x‖^2)*exp (-p*‖x‖^2)*HH b x)) := by
  have t (k) : Trial (pd (unit k) fun x : Space => exp (-p*‖x‖^2)*HH b x) := by
    have := HH_pd hb (unit k); rw [gH hb hp]; /-> this : Tempered (pd (unit k) (HH b))  ⊢ Trial fun x => rexp (-p * ‖x‖ ^ 2) * (pd (unit k) (HH b) x - 2 * p * x.ofLp k * HH b x) -/ fun_prop (disch := positivity)
  refine (HI.sum fun k _ => HI.of _ (Rapid.integrable ((Rapid.pd hu _).mul_slow (t k).rapid.slow))).cg (fun _ => rfl) ?_
  --> ⊢ ∫ (x : Space), … = ∑ i, ∫ (x : Space), pd (unit i) u x * pd (unit i) (fun x => rexp (-p * ‖x‖ ^ 2) * HH b x) x
  rw [← sum_congr rfl fun k _ => neg_eq_iff_eq_neg.2 (by_parts hu.tempered (t k) (unit k)), sum_neg_distrib, ← integral_finsetSum _ fun k _ => Rapid.integrable (hu.rapid.mul_slow (Rapid.pd (t k) _).slow), ← integral_neg]
  --> ⊢ … = ∫ (a : Space), -∑ i, u a * pd (unit i) (pd (unit i) fun x => rexp (-p * ‖x‖ ^ 2) * HH b x) a
  congr 1; ext x
  --> x : Space  ⊢ … = -∑ i, u x * pd (unit i) … x
  have d0 := (HH_s b).differentiable (by simp)
  --> d0 : Differentiable ℝ (HH b)
  have d1 (v) : Differentiable ℝ (pd v (HH b)) := (((HH_s b).fderiv_right (m := 1) (by norm_cast)).clm_apply contDiff_const).differentiable (by simp)
  have A : ∑ k, x k*pd (unit k) (HH b) x = hl b*HH b x := pd_solidHarmonic (hm_mem b hb) x
  have B : lap (HH b) x = 0 := lap_solidHarmonic _ _ x
  simp only [gH hb hp]
  --> ⊢ … = -∑ x_1, u x * pd (unit x_1) (fun x => rexp (-p * ‖x‖ ^ 2) * (pd (unit x_1) (HH b) x - 2 * p * x.ofLp x_1 * HH b x)) x
  simp (disch := first | exact d1 _ _ | fun_prop) only [pd_mul, pd_exp, pd_const, nsq, pd_add, pd_sub, pd_pow, pd_coord]
  simp only [lap, Fin.sum_univ_three] at A B ⊢
  --> A : x.ofLp 0 * pd (unit 0) (HH b) x + x.ofLp 1 * pd (unit 1) (HH b) x + x.ofLp 2 * pd (unit 2) (HH b) x = ↑(hl b) * HH b x
  --> B : pd (unit 0) (pd (unit 0) (HH b)) x + pd (unit 1) (pd (unit 1) (HH b)) x + pd (unit 2) (pd (unit 2) (HH b)) x = 0
  --> ⊢ (long)
  generalize exp _ = w
  --> w : ℝ  ⊢ (long)
  simp; linear_combination u x*w*(B-4*p*A)
lemma uf_form (he : ∀ i < n, 0 < e i) (hf : ∀ i < m, 0 < f i) (z : GS n c e 2.95 = 0) (ha : a < 49) (hb : b < 49) (Z : ℝ) :
    form₁ (fun x => -Z/‖x‖) (uf n e c a) (uf m f d b) = if a = b then ∑ j ∈ range m, ∑ i ∈ range n,
      c i*d j*((2*(hl a:ℝ)+3)*f j*bi (2*hl a+2) (e i+f j) - 2*f j^2*bi (2*hl a+4) (e i+f j) - Z*bi (2*hl a+1) (e i+f j)) else 0 := by
  have I (k j hj) := uf_int he z ha hb k (hf j hj)
  --> I : ∀ (k j : ℕ), j < m → HI (fun x => uf n e c a x * (‖x‖ ^ k / ‖x‖ * rexp (-f j * ‖x‖ ^ 2) * HH b x)) (if a = b then ∑ i ∈ range n, c i * bi (2 * hl a + (k + 1)) (e i + f j) else 0)
  refine (integral_congr_ae ?_).trans ((HI.rs fun j hj => (((kin_p (uf_t (a := a) he z) hb (hf j hj)).mul (1/2)).sub ((I 0 j hj).mul Z)).mul (d j)).2.trans ?_)
  --> ⊢ (fun x => ∑ k, pd (unit k) (uf n e c a) x * pd (unit k) (uf m f d b) x / 2 + (fun x => -Z / ‖x‖) x * (uf n e c a x * uf m f d b x)) =ᵐ[volume] fun x => ∑ i ∈ range m, d i * (1 / 2 * ∑ k, pd (unit k) (uf n e c a) x * pd (unit k) (fun x => rexp (-f i * ‖x‖ ^ 2) * HH b x) x - Z * (uf n e c a x * (‖x‖ ^ 0 / ‖x‖ * rexp (-f i * ‖x‖ ^ 2) * HH b x)))
  · filter_upwards [compl_mem_ae_iff.2 (Measure.addHaar_sphere volume (0:Space) 2.95)] with x hx
    --> x : Space;  hx : x ∈ (Metric.sphere 0 2.95)ᶜ  ⊢ … + -Z / ‖x‖ * (uf n e c a x * uf m f d b x) = …
    have P (v) : pd v (uf n e c a) x*pd v (uf m f d b) x = pd v (uf n e c a) x*∑ j ∈ range m, d j*pd v (fun x : Space => exp (-f j*‖x‖^2)*HH b x) x := by
      rcases lt_or_gt_of_ne (show ‖x‖ ≠ 2.95 by simpa using hx) with h|h
      --> h : ‖x‖ < 2.95
      · have : uf m f d b =ᶠ[nhds x] fun x => ∑ j ∈ range m, d j*(exp (-f j*‖x‖^2)*HH b x) := (continuous_norm.continuousAt.eventually_lt continuousAt_const h).mono fun y hy => by
          --> y : Space;  hy : ‖y‖ < 2.95
          --> ⊢ uf m f d b y = (fun x => ∑ j ∈ range m, d j * (rexp (-f j * ‖x‖ ^ 2) * HH b x)) y
          simp only [uf, bw, hy.le, if_true, one_mul, GS, sum_mul, mul_assoc]
        congr 1; rw [pd, this.fderiv_eq, ← pd]
        --> ⊢ pd v (fun x => ∑ j ∈ range m, d j * (rexp (-f j * ‖x‖ ^ 2) * HH b x)) x = …
        have d0 := (HH_s b).differentiable (by simp)
        --> d0 : Differentiable ℝ (HH b)
        simp (disch := first | fun_prop | (intros; fun_prop)) only [nsq, pd_sum, pd_const_mul]
      --> h : 2.95 < ‖x‖
      · have : uf n e c a =ᶠ[nhds x] fun _ => 0 := (continuousAt_const.eventually_lt continuous_norm.continuousAt h).mono fun y hy => by simp [uf, bw, hy.not_ge]
        --> this : uf n e c a =ᶠ[nhds x] fun x => 0
        simp [pd, this.fderiv_eq]
    simp only [P, uf_uf]; simp only [Fin.sum_univ_three, mul_sum, sum_div, ← sum_add_distrib]; sring
  --> ⊢ ∑ i ∈ range m, d i * ((1 / 2 * ∫ (x : Space), uf n e c a x * (((4 * ↑(hl b) + 6) * f i - 4 * f i ^ 2 * ‖x‖ ^ 2) * rexp (-f i * ‖x‖ ^ 2) * HH b x)) - Z * if a = b then ∑ i_1 ∈ range n, c i_1 * bi (2 * hl a + (0 + 1)) (e i_1 + f i) else 0) = …
  have S (g : ℕ → ℝ) : (if a = b then ∑ j ∈ range m, g j else 0) = ∑ j ∈ range m, if a = b then g j else 0 := by simp
  rw [S]
  --> ⊢ … = ∑ j ∈ range m, if a = b then … else 0
  refine sc fun j hj => ?_
  --> j : ℕ;  hj : j < m
  --> ⊢ d j * ((1 / 2 * ∫ (x : Space), uf n e c a x * (((4 * ↑(hl b) + 6) * f j - 4 * f j ^ 2 * ‖x‖ ^ 2) * rexp (-f j * ‖x‖ ^ 2) * HH b x)) - Z * if a = b then ∑ i ∈ range n, c i * bi (2 * hl a + (0 + 1)) (e i + f j) else 0) = …
  rw [(integral_congr_ae ?_).trans (((I 1 j hj).mul ((4*hl b+6)*f j)).sub ((I 3 j hj).mul (4*f j^2))).2]
  --> ⊢ d j * (1 / 2 * (((4 * ↑(hl b) + 6) * f j * if a = b then ∑ i ∈ range n, c i * bi (2 * hl a + (1 + 1)) (e i + f j) else 0) - 4 * f j ^ 2 * if a = b then ∑ i ∈ range n, c i * bi (2 * hl a + (3 + 1)) (e i + f j) else 0) - …) = …
  · split_ifs with k; swap; /-> k : ¬a = b  ⊢ d j * (1 / 2 * ((4 * ↑(hl b) + 6) * f j * 0 - 4 * f j ^ 2 * 0) - Z * 0) = 0 -/ simp
    --> k : a = b  ⊢ d j * (1 / 2 * ((4 * ↑(hl b) + 6) * f j * … - 4 * f j ^ 2 * …) - Z * …) = …
    subst k; simp only [mul_sum, ← sum_sub_distrib]; sring
  --> ⊢ (fun x => …) =ᵐ[volume] fun x => (4 * ↑(hl b) + 6) * f j * (uf n e c a x * (‖x‖ ^ 1 / ‖x‖ * rexp (-f j * ‖x‖ ^ 2) * HH b x)) - 4 * f j ^ 2 * (uf n e c a x * (‖x‖ ^ 3 / ‖x‖ * rexp (-f j * ‖x‖ ^ 2) * HH b x))
  filter_upwards [volume.ae_ne 0] with x hx
  --> x : Space;  hx : x ≠ 0
  --> ⊢ uf n e c a x * (((4 * ↑(hl b) + 6) * f j - 4 * f j ^ 2 * ‖x‖ ^ 2) * rexp (-f j * ‖x‖ ^ 2) * HH b x) = (4 * ↑(hl b) + 6) * f j * (uf n e c a x * (‖x‖ ^ 1 / ‖x‖ * rexp (-f j * ‖x‖ ^ 2) * HH b x)) - 4 * f j ^ 2 * (uf n e c a x * (‖x‖ ^ 3 / ‖x‖ * rexp (-f j * ‖x‖ ^ 2) * HH b x))
  have : ‖x‖ ≠ 0 := by simpa
  field_simp
lemma uD_z {l} (h : l < 5) (p) : GS (upr l) (uD l p) (u_e l) 2.95 = 0 := by
  have : 0 < upr l := by revert l; /-> ⊢ ∀ {l : ℕ}, l < 5 → 0 < upr l -/ decide
  simp [GS, uD, sub_mul, this]
def uo (s a : ℕ) := uf (upr (s/20)) (u_e (s/20)) (u_c s) a
def uk (s a : ℕ) := a < 49 ∧ s/20 = hl a ∧ hl a < 5 ∧ s%20 < u_n (hl a)
lemma uc_eq {s} (h : uk s a) (r) : GS (upr (s/20)) (u_c s) (u_e (s/20)) r = ∑ p ∈ range (u_n (hl a)), uU (hl a) (s%20) p * GS (upr (hl a)) (uD (hl a) p) (u_e (hl a)) r := by
  simp only [GS, u_c, h.2.1, h.2.2.2, if_true, sum_mul, mul_sum]; rw [sum_comm]; /-> ⊢ ∑ y ∈ range (u_n (hl a)), ∑ x ∈ range (upr (hl a)), uU (hl a) (s % 20) y * uD (hl a) y x * rexp (-u_e (hl a) x * r ^ 2) = ∑ p ∈ range (u_n (hl a)), ∑ i ∈ range (upr (hl a)), uU (hl a) (s % 20) p * (uD (hl a) p i * rexp (-u_e (hl a) i * r ^ 2)) -/ sring
lemma uc_z {s} (h : uk s a) : GS (upr (s/20)) (u_c s) (u_e (s/20)) 2.95 = 0 := by simp [uc_eq h, uD_z h.2.2.1]
lemma ue_p (F : UO.Facts) {s} (h : uk s a) : ∀ i < upr (s/20), 0 < u_e (s/20) i := (F.1 _ (h.2.1 ▸ h.2.2.1)).2.1
lemma uo_orth (F : UO.Facts) {s t} (h : uk s a) (k : uk t b) : ∫ x, uo s a x*uo t b x = if s = t ∧ a = b then 1 else 0 := by
  by_cases e : a = b; swap
  --> e : ¬a = b
  · simp only [uo, uf_ov (ue_p F h) (ue_p F k) (uc_z h) h.1 k.1, e, and_false, if_false]
  --> e : a = b
  subst e
  --> k : uk t a  ⊢ ∫ (x : Space), uo s a x * uo t a x = if s = t ∧ a = a then 1 else 0
  obtain ⟨-,p,w⟩ := F.1 _ h.2.2.1
  --> p : ∀ i < upr (hl a), 0 < u_e (hl a) i;  w : ∀ i < u_n (hl a), 0 < uW (hl a) i i
  have O := orbitals_of_gramSchmidt (M := u_n (hl a)) (n := u_n (hl a)) (U := uU (hl a)) (b := fun p => uf (upr (hl a)) (u_e (hl a)) (uD (hl a) p) a) (fun _ _ => uf_t p (uD_z h.2.2.1 _)) (uS (hl a))
    (fun i p => if i = p then 1 else 0) (uW (hl a)) (fun _ _ _ _ => (uf_ov p p (uD_z h.2.2.1 _) h.1 h.1).trans (if_pos rfl))
    (fun j hj i hi => by rw [uW]; simp [hj, hi.trans_lt hj, sum_range (n := i)]) (fun i p => by rw [uU]) w
  --> O : Orbitals (u_n (hl a)) (combine (u_n (hl a)) (fun p => uf (upr (hl a)) (u_e (hl a)) (uD (hl a) p) a) (uU (hl a)))
  have E {s} (h : uk s a) (x) : uo s a x = combine (u_n (hl a)) (fun p => uf (upr (hl a)) (u_e (hl a)) (uD (hl a) p) a) (uU (hl a)) (s%20) x := by
    simp only [uo, uf, uc_eq h, combine, mul_sum, sum_mul]; /-> ⊢ ∑ i ∈ range (u_n (hl a)), bw ‖x‖ * (uU (hl a) (s % 20) i * GS (upr (hl a)) (uD (hl a) i) (u_e (hl a)) ‖x‖) * HH a x = ∑ p ∈ range (u_n (hl a)), uU (hl a) (s % 20) p * (bw ‖x‖ * GS (upr (hl a)) (uD (hl a) p) (u_e (hl a)) ‖x‖ * HH a x) -/ sring
  simp only [E h, E k, O.overlap _ h.2.2.2 _ k.2.2.2, and_true]
  --> ⊢ (if s % 20 = t % 20 then 1 else 0) = if s = t then 1 else 0
  exact if_congr (by have := h.2.1; have := k.2.1; omega) rfl rfl
end
end

-- Module UI
def UI.Facts : Prop :=
  (∀ «l» : ℕ, «l» < (7 : ℕ) → (∀ «i» : ℕ, «i» < (Numerics.«upr» «l») → (∀ «k» : ℕ, «k» < (7 : ℕ) → (∀ «j» : ℕ, «j» < (Numerics.«upr» «k») → ((((Numerics.«u_pa» (Numerics.«u_pid» (((20 : ℕ) * «l») + «i») (((20 : ℕ) * «k») + «j»))) = (((20 : ℕ) * «l») + «i»)) ∧ ((Numerics.«u_pb» (Numerics.«u_pid» (((20 : ℕ) * «l») + «i») (((20 : ℕ) * «k») + «j»))) = (((20 : ℕ) * «k») + «j»))) ∨ (((Numerics.«u_pb» (Numerics.«u_pid» (((20 : ℕ) * «l») + «i») (((20 : ℕ) * «k») + «j»))) = (((20 : ℕ) * «l») + «i»)) ∧ ((Numerics.«u_pa» (Numerics.«u_pid» (((20 : ℕ) * «l») + «i») (((20 : ℕ) * «k») + «j»))) = (((20 : ℕ) * «k») + «j»)))))))) ∧
  (∀ «l» : ℕ, «l» < (7 : ℕ) → (∀ «i» : ℕ, «i» < (Numerics.«upr» «l») → (((0 : ℝ) < (Numerics.«u_e» «l» «i»)) ∧ (∀ «j» : ℕ, «j» < (Numerics.«u_J») → ((0 : ℝ) < ((Numerics.«u_e» «l» «i») + (Numerics.«u_fa» «j»))))))) ∧
  True
section
noncomputable section
open QM Numerics Finset Real
def u_V (s : ℕ) := s/20 < 7 ∧ s%20 < upr (s/20)
def u_G (s : ℕ) := GS (upr (s/20)) (u_c s) (u_e (s/20))
def u_F := GS u_J u_fc u_fa
lemma u_le : ∀ l < 7, upr l ≤ 20 := by decide
lemma u_dm {l i} (h : l < 7) (hi : i < upr l) : (20*l+i)/20 = l ∧ (20*l+i)%20 = i := by have := u_le l h; /-> this : upr l ≤ 20 -/ omega
lemma u_sym (h : UI.Facts) {a c} (ha : u_V a) (hc : u_V c) : (u_pa (u_pid a c) = a ∧ u_pb (u_pid a c) = c) ∨ (u_pb (u_pid a c) = a ∧ u_pa (u_pid a c) = c) := by
  simpa only [Nat.div_add_mod] using h.1 _ ha.1 _ ha.2 _ hc.1 _ hc.2
lemma u_pr (h : UI.Facts) {l k i j} (hl : l < 7) (hk : k < 7) (hi : i < upr l) (hj : j < upr k) :
    u_pl (u_pid (20*l+i) (20*k+j)) = l+k ∧ u_pe (u_pid (20*l+i) (20*k+j)) = u_e l i + u_e k j := by
  rcases h.1 l hl i hi k hk j hj with e|e <;> simp only [u_pl, u_pe, e.1, e.2, u_dm hl hi, u_dm hk hj, and_self]
  --> e : u_pb (u_pid (20 * l + i) (20 * k + j)) = 20 * l + i ∧ u_pa (u_pid (20 * l + i) (20 * k + j)) = 20 * k + j
  --> ⊢ k + l = l + k ∧ u_e k j + u_e l i = u_e l i + u_e k j
  constructor <;> ring
lemma u_eri0 (h : UI.Facts) {a c b d p q} (ha : a < 49) (hc : c < 49) (hb : b < 49) (hd : d < 49)
    (p1 : u_pa p/20 < 7) (p2 : u_pb p/20 < 7) (q1 : u_pa q/20 < 7) (q2 : u_pb q/20 < 7) (hp : u_pl p = hl a+hl c) (hq : u_pl q = hl b+hl d) :
    HI (fun z : Space × Space => (HH a z.1 * HH c z.1 * HH b z.2 * HH d z.2 * u_F ‖z.1-z.2‖) * (u_G (u_pa p) ‖z.1‖ * u_G (u_pb p) ‖z.1‖ * (u_G (u_pa q) ‖z.2‖ * u_G (u_pb q) ‖z.2‖)))
    (∑ n ∈ range 13, angU n a c b d * u_R2 q (n/2) p) := by
  refine (HI.rs fun i hi => HI.rs fun j hj => HI.rs fun u hu => HI.rs fun v hv =>
    (prim3 (J := u_J) (fc := u_fc) (fa := u_fa) (p := u_e (u_pa p/20) i + u_e (u_pb p/20) j) (q := u_e (u_pa q/20) u + u_e (u_pb q/20) v) (fun t ht => by
      --> i : ℕ;  hi : i < ?m.165;  j : ℕ;  hj : j < ?m.179 i;  u : ℕ;  hu : u < ?m.194 i j;  v : ℕ
      --> hv : v < ?m.209 i j u;  t : ℕ;  ht : t < u_J
      --> ⊢ Okk (u_fa t) (u_e (u_pa p / 20) i + u_e (u_pb p / 20) j) (u_e (u_pa q / 20) u + u_e (u_pb q / 20) v)
      have A := h.2.1 _ p1 i hi; have B := h.2.1 _ p2 j hj; have C := h.2.1 _ q1 u hu; have D := h.2.1 _ q2 v hv
      --> hi : i < upr (u_pa p / 20);  hj : j < upr (u_pb p / 20);  hu : u < upr (u_pa q / 20)
      --> hv : v < upr (u_pb q / 20);  A : 0 < u_e (u_pa p / 20) i ∧ ∀ j < u_J, 0 < u_e (u_pa p / 20) i + u_fa j
      --> B : 0 < u_e (u_pb p / 20) j ∧ ∀ j_1 < u_J, 0 < u_e (u_pb p / 20) j + u_fa j_1
      --> C : 0 < u_e (u_pa q / 20) u ∧ ∀ j < u_J, 0 < u_e (u_pa q / 20) u + u_fa j
      --> D : 0 < u_e (u_pb q / 20) v ∧ ∀ j < u_J, 0 < u_e (u_pb q / 20) v + u_fa j
      refine ⟨?_,?_,?_,?_⟩ <;> linarith [A.1,B.1,C.1,D.1,A.2 t ht,B.2 t ht,C.2 t ht,D.2 t ht]) ha hc hb hd).mul
      (u_c (u_pa p) i * u_c (u_pb p) j * u_c (u_pa q) u * u_c (u_pb q) v)).cg (fun z => ?_) ?_
  --> z : Space × Space  ⊢ (long)
  · rw [u_F]; generalize GS u_J _ _ _ = w
    --> w : ℝ
    --> ⊢ … * w * … = ∑ i ∈ range (upr (u_pa p / 20)), ∑ i_1 ∈ range (upr (u_pb p / 20)), ∑ i_2 ∈ range (upr (u_pa q / 20)), ∑ i_3 ∈ range (upr (u_pb q / 20)), u_c (u_pa p) i * u_c (u_pb p) i_1 * u_c (u_pa q) i_2 * u_c (u_pb q) i_3 * (HH a z.1 * HH c z.1 * rexp (-(u_e (u_pa p / 20) i + u_e (u_pb p / 20) i_1) * ‖z.1‖ ^ 2) * (HH b z.2 * HH d z.2 * rexp (-(u_e (u_pa q / 20) i_2 + u_e (u_pb q / 20) i_3) * ‖z.2‖ ^ 2)) * w)
    simp only [u_G, GS]; rw [sum_mul_sum, sum_mul_sum]; simp only [sum_mul]; simp only [mul_sum, neg_add, add_mul, exp_add]; sring
  · symm; simp only [mul_sum (range 13)]
    refine (sum_at fun _ _ => sum_at fun _ _ => sum_at fun _ _ => sum_comm).trans (sc fun n _ => ?_)
    --> n : ℕ;  x✝ : n < 13  ⊢ (long)
    by_cases k : kok n (hl b+hl d) = 1; swap; simp [angU_z hb hd k]
    --> k : kok n (hl b + hl d) = 1  ⊢ (long)
    have k : 2*(n/2) ≤ u_pl q ∧ 2*(n/2)+u_pl q%2 = n := by simp [kok] at k; omega
    simp only [u_R2, u_R1, k.1, if_true, mul_sum (range (upr _))]
    refine sc fun i hi => sc fun j hj => sc fun u hu => sc fun v hv => ?_
    --> i : ℕ;  hi : i < upr (u_pa p / 20);  j : ℕ;  hj : j < upr (u_pb p / 20);  u : ℕ
    --> hu : u < upr (u_pa q / 20);  v : ℕ;  hv : v < upr (u_pb q / 20)  ⊢ (long)
    simp only [u_R0, u_pr h p1 p2 hi hj, u_pr h q1 q2 hu hv]
    rw [← u_pl, ← u_pl, if_pos k.1, k.2, hp, hq]; ring
def u_O (s a : ℕ) (x : Space) := u_G s ‖x‖ * HH a x
def u_W (s a : ℕ) := u_V s ∧ a < 49 ∧ hl a = s/20
lemma u_eri (h : UI.Facts) {a c b d s t u v} (ha : u_W s a) (hc : u_W t c) (hb : u_W u b) (hd : u_W v d) :
    HI (fun z : Space × Space => u_F ‖z.1-z.2‖ * (u_O s a z.1 * u_O t c z.1 * (u_O u b z.2 * u_O v d z.2)))
    (∑ n ∈ range 13, angU n a c b d * u_R n s t u v) := by
  have A := u_sym h ha.1 hc.1; have B := u_sym h hb.1 hd.1
  --> A : u_pa (u_pid s t) = s ∧ u_pb (u_pid s t) = t ∨ u_pb (u_pid s t) = s ∧ u_pa (u_pid s t) = t
  --> B : u_pa (u_pid u v) = u ∧ u_pb (u_pid u v) = v ∨ u_pb (u_pid u v) = u ∧ u_pa (u_pid u v) = v
  have := ha.1.1; have := hb.1.1; have := hc.1.1; have := hd.1.1
  --> this✝² : s / 20 < 7;  this✝¹ : u / 20 < 7;  this✝ : t / 20 < 7;  this : v / 20 < 7
  refine (u_eri0 h (p := u_pid s t) (q := u_pid u v) ha.2.1 hc.2.1 hb.2.1 hd.2.1 (by omega) (by omega) (by omega) (by omega)
    (by rw [u_pl, ha.2.2, hc.2.2]; omega) (by rw [u_pl, hb.2.2, hd.2.2]; omega)).cg (fun z => ?_) rfl
  --> z : Space × Space
  --> ⊢ … = HH a z.1 * HH c z.1 * HH b z.2 * HH d z.2 * u_F ‖z.1 - z.2‖ * (u_G (u_pa (u_pid s t)) ‖z.1‖ * u_G (u_pb (u_pid s t)) ‖z.1‖ * (u_G (u_pa (u_pid u v)) ‖z.2‖ * u_G (u_pb (u_pid u v)) ‖z.2‖))
  rcases A with A|A <;> rcases B with B|B <;> simp only [A.1,A.2,B.1,B.2,u_O] <;> ring
end
end

-- Module Det
def Det.Facts : Prop :=
  (∀ «I» : ℕ, «I» < (Numerics.«dN») → (∀ «k» : ℕ, «k» < (2 : ℕ) → ((∑ «x» ∈ Finset.range (Numerics.«dM»), (if (((Numerics.«bt» «I» «x») = (1 : ℕ)) ∧ ((«x» % (2 : ℕ)) = «k»)) then (1 : ℕ) else (0 : ℕ))) = (5 : ℕ)))) ∧
  True
section
noncomputable section
open QM QM.CI Numerics Finset
def dA (I : ℕ) := (range dM).filter fun p => bt I p = 1
lemma mdA {I p} : p ∈ dA I ↔ p < dM ∧ bt I p = 1 := by simp [dA]
lemma sdA (I) : dA I ⊆ range dM := filter_subset _ _
lemma ph_eq (I p r) : phase r ((dA I).erase p) = (-1)^dph I p r := by
  rw [dph, ← prod_pow_eq_pow_sum, phase, dA, ← filter_ne', prod_filter, prod_filter]
  --> ⊢ (∏ a ∈ range dM, if bt I a = 1 then if a ≠ p then if a < r then -1 else 1 else 1 else 1) = ∏ i ∈ range dM, (-1) ^ if bt I i = 1 ∧ i ≠ p ∧ i < r then 1 else 0
  exact prod_congr rfl fun x _ => by split_ifs <;> first | omega | simp
lemma ph_eq1 (I p) : phase p (dA I) = (-1)^dph I p p := by rw [← ph_eq, phase, phase, prod_erase]; /-> ⊢ (if p < p then -1 else 1) = 1 -/ simp
lemma dif_eq (I p r J q s) : ((dA I).erase p).erase r = ((dA J).erase q).erase s ↔ dif I p r J q s = 0 := by
  simp only [dif, sum_eq_zero_iff, Finset.ext_iff, mem_erase, mdA, mem_range]
  --> ⊢ (∀ (a : ℕ), a ≠ r ∧ a ≠ p ∧ a < dM ∧ bt I a = 1 ↔ a ≠ s ∧ a ≠ q ∧ a < dM ∧ bt J a = 1) ↔ ∀ i < dM, (if bt I i = 1 ∧ i ≠ p ∧ i ≠ r then if bt J i = 1 ∧ i ≠ q ∧ i ≠ s then 0 else 1 else if bt J i = 1 ∧ i ≠ q ∧ i ≠ s then 1 else 0) = 0
  exact forall_congr' fun x => by grind
lemma dot_bb {A B} (h : A ⊆ range dM) : dot dM (basis A) (basis B) = if A = B then 1 else 0 := by rw [dot_basis h, basis, Pi.single_apply]
lemma dif_out {I p r J q s} (h : dif I p r J q s = 0) : nout I J ≤ nb1 J p+nb1 J r := by
  rw [dif, sum_eq_zero_iff] at h
  --> h : ∀ i ∈ range dM, (if bt I i = 1 ∧ i ≠ p ∧ i ≠ r then if bt J i = 1 ∧ i ≠ q ∧ i ≠ s then 0 else 1 else if bt J i = 1 ∧ i ≠ q ∧ i ≠ s then 1 else 0) = 0
  refine (sum_le_sum (g := fun x => (if x = p then nb1 J p else 0) + if x = r then nb1 J r else 0) fun x hx => by have := h x hx; unfold nb1; grind).trans ?_
  --> ⊢ ∑ i ∈ range dM, ((if i = p then nb1 J p else 0) + if i = r then nb1 J r else 0) ≤ nb1 J p + nb1 J r
  simp only [sum_add_distrib, sum_ite_eq']; /-> ⊢ ((if p ∈ range dM then nb1 J p else 0) + if r ∈ range dM then nb1 J r else 0) ≤ nb1 J p + nb1 J r -/ split_ifs <;> omega
lemma dif_q {I p r J q s x} (h : dif I p r J q s = 0) (hx : x < dM) (e : x = q ∨ x = s) : bt I x ≠ 1 ∨ x = p ∨ x = r := by
  have := sum_eq_zero_iff.1 h x (mem_range.2 hx); /-> this : (if bt I x = 1 ∧ x ≠ p ∧ x ≠ r then if bt J x = 1 ∧ x ≠ q ∧ x ≠ s then 0 else 1 else if bt J x = 1 ∧ x ≠ q ∧ x ≠ s then 1 else 0) = 0 -/ grind
lemma nb1_le (J p) : nb1 J p ≤ 1 := by unfold nb1; /-> ⊢ (if bt J p = 1 then 0 else 1) ≤ 1 -/ grind
lemma dot0 (I J) : dot dM (basis (dA I)) (basis (dA J)) = if dif I dM dM J dM dM = 0 then 1 else 0 := by
  simp [dot_bb (sdA I), ← dif_eq, mdA]
lemma dot1 (I J) {p q} (hp : p < dM) (hq : q < dM) : dot dM (ann p (basis (dA I))) (ann q (basis (dA J))) =
    if bt I p = 1 ∧ bt J q = 1 ∧ dif I p dM J q dM = 0 then (-1)^(dph I p p+dph J q q) else 0 := by
  by_cases a : bt I p = 1 <;> by_cases b : bt J q = 1 <;> simp [ann_basis, mdA, hp, hq, a, b, ← dif_eq, dot_bb ((erase_subset _ _).trans (sdA I)), ph_eq1, pow_add, mul_comm]
lemma dot2 (I J) {p q r s} (hp : p < dM) (hq : q < dM) (hr : r < dM) (hs : s < dM) : dot dM (ann r (ann p (basis (dA I)))) (ann s (ann q (basis (dA J)))) =
    if bt I p = 1 ∧ bt J q = 1 ∧ (r ≠ p ∧ bt I r = 1) ∧ (s ≠ q ∧ bt J s = 1) ∧ dif I p r J q s = 0 then (-1)^(dph I p p+dph J q q+dph I p r+dph J q s) else 0 := by
  by_cases a : bt I p = 1; swap; /-> a : ¬bt I p = 1 -/ simp [ann_basis, mdA, a]
  --> a : bt I p = 1
  by_cases b : bt J q = 1; swap; /-> b : ¬bt J q = 1 -/ simp [ann_basis, mdA, b]
  --> b : bt J q = 1
  simp only [ann_basis, mdA, hp, hq, hr, hs, a, b, true_and, if_true, map_smul, mem_erase]
  --> ⊢ phase q (dA J) • (phase p (dA I) • (dot dM) (if r ≠ p ∧ bt I r = 1 then phase r ((dA I).erase p) • basis (((dA I).erase p).erase r) else 0)) (if s ≠ q ∧ bt J s = 1 then phase s ((dA J).erase q) • basis (((dA J).erase q).erase s) else 0) = if … then … else 0
  by_cases c : r ≠ p ∧ bt I r = 1; swap; simp only [c, if_false]; /-> c : ¬(r ≠ p ∧ bt I r = 1)  ⊢ phase q (dA J) • (phase p (dA I) • (dot dM) 0) … = if False ∧ … then … else 0 -/ simp
  --> c : r ≠ p ∧ bt I r = 1
  by_cases d : s ≠ q ∧ bt J s = 1; swap; simp only [d, if_false]; /-> d : ¬(s ≠ q ∧ bt J s = 1)  ⊢ phase q (dA J) • … 0 = if (r ≠ p ∧ bt I r = 1) ∧ False ∧ dif I p r J q s = 0 then … else 0 -/ simp
  --> d : s ≠ q ∧ bt J s = 1
  simp [c, d, dot_bb ((erase_subset _ _).trans ((erase_subset _ _).trans (sdA I))), dif_eq, ph_eq1, ph_eq]; /-> ⊢ (if dif I p r J q s = 0 then (-1) ^ dph J q q * ((-1) ^ dph J q s * ((-1) ^ dph I p p * (-1) ^ dph I p r)) else 0) = if dif I p r J q s = 0 then … else 0 -/ split_ifs <;> ring
lemma ite_sum {c : Prop} [Decidable c] {n} (f : ℕ → ℝ) : (if c then ∑ i ∈ range n, f i else 0) = ∑ i ∈ range n, if c then f i else 0 := by simp
lemma elem_eq (I J) (h : ℕ → ℕ → ℝ) (g : T4) : element dM (· % 2) 0 h g (basis (dA I)) (basis (dA J)) =
    if nout I J ≤ 2 then (if nout I J ≤ 2 then ∑ p ∈ range dM, if bt I p = 1 ∧ nout I J ≤ nb1 J p+1 then
      ((∑ q ∈ range dM, if bt J q = 1 ∧ p%2 = q%2 ∧ dif I p dM J q dM = 0 then h p q*(-1)^(dph I p p+dph J q q) else 0) +
      (∑ r ∈ range dM, if bt I r = 1 ∧ r ≠ p ∧ nout I J ≤ nb1 J p+nb1 J r then
        ∑ q ∈ range dM, if bt J q = 1 ∧ p%2 = q%2 ∧ (bt I q ≠ 1 ∨ q = p ∨ q = r) then
        ∑ s ∈ range dM, if bt J s = 1 ∧ s ≠ q ∧ r%2 = s%2 ∧ (bt I s ≠ 1 ∨ s = p ∨ s = r) ∧ dif I p r J q s = 0 then
        g p q r s*(-1)^(dph I p p+dph J q q+dph I p r+dph J q s)/2 else 0 else 0 else 0)) else 0 else 0) else 0 := by
  simp only [element, zero_mul, zero_add, sum_div, ite_sum, ite_add_zero, sum_add_distrib, ← ite_and]
  refine congrArg₂ _ (sc fun p hp => sc fun q hq => ?_) (sc fun p hp => sum_comm.trans (sc fun r hr => sc fun q hq => sc fun s hs => ?_))
  --> p : ℕ;  hp : p < dM;  q : ℕ;  hq : q < dM
  --> ⊢ (if p % 2 = q % 2 then h p q else 0) * ((dot dM) ((ann p) (basis (dA I)))) ((ann q) (basis (dA J))) = if nout I J ≤ 2 ∧ nout I J ≤ 2 ∧ (bt I p = 1 ∧ nout I J ≤ nb1 J p + 1) ∧ … then … else 0
  · rw [dot1 I J hp hq, ite_zero_mul_ite_zero]; refine if_congr ?_ rfl rfl
    --> ⊢ p % 2 = q % 2 ∧ bt I p = 1 ∧ bt J q = 1 ∧ dif I p dM J q dM = 0 ↔ …
    have := @dif_out I p dM J q dM; have := nb1_le J p; have := nb1_le J dM; /-> this✝¹ : dif I p dM J q dM = 0 → nout I J ≤ nb1 J p + nb1 J dM;  this✝ : nb1 J p ≤ 1;  this : nb1 J dM ≤ 1 -/ grind
  --> p : ℕ;  hp : p < dM;  r : ℕ;  hr : r < dM;  q : ℕ;  hq : q < dM;  s : ℕ;  hs : s < dM
  --> ⊢ (if p % 2 = q % 2 ∧ r % 2 = s % 2 then g p q r s else 0) * ((dot dM) ((ann r) ((ann p) (basis (dA I))))) ((ann s) ((ann q) (basis (dA J)))) / 2 = if nout I J ≤ 2 ∧ nout I J ≤ 2 ∧ (bt I p = 1 ∧ nout I J ≤ nb1 J p + 1) ∧ (bt I r = 1 ∧ …) ∧ (bt J q = 1 ∧ …) ∧ … then … else 0
  · rw [dot2 I J hp hq hr hs, ite_zero_mul_ite_zero, ite_div, zero_div]; refine if_congr ?_ rfl rfl
    --> ⊢ (p % 2 = q % 2 ∧ r % 2 = s % 2) ∧ bt I p = 1 ∧ bt J q = 1 ∧ (r ≠ p ∧ bt I r = 1) ∧ (s ≠ q ∧ bt J s = 1) ∧ dif I p r J q s = 0 ↔ …
    by_cases z : dif I p r J q s = 0; swap; /-> z : ¬dif I p r J q s = 0 -/ simp [z]
    --> z : dif I p r J q s = 0
    have := dif_out z; have := nb1_le J p; have := nb1_le J r
    --> this✝¹ : nout I J ≤ nb1 J p + nb1 J r;  this✝ : nb1 J p ≤ 1;  this : nb1 J r ≤ 1
    simp only [dif_q z hq (.inl rfl), dif_q z hs (.inr rfl)]; /-> ⊢ … ↔ nout I J ≤ 2 ∧ nout I J ≤ 2 ∧ … ∧ … ∧ (bt J q = 1 ∧ p % 2 = q % 2 ∧ True) ∧ bt J s = 1 ∧ s ≠ q ∧ r % 2 = s % 2 ∧ True ∧ dif I p r J q s = 0 -/ grind
def dv : CI.Vec := ∑ I ∈ range dN, dc I • basis (dA I)
lemma dv_mem (h : Det.Facts) : dv ∈ sector dM (· % 2) 5 5 := Submodule.sum_mem _ fun I hI => Submodule.smul_mem _ _ (basis_mem (by
  --> ⊢ dA I ⊆ range dM ∧ #(dA I) = 5 + 5 ∧ #({p ∈ dA I | p % 2 = 0}) = 5 ∧ #({p ∈ dA I | p % 2 = 1}) = 5
  have a (k) (hk : k < 2) : #{p ∈ dA I | p%2 = k} = 5 := by rw [dA, filter_filter, card_filter]; /-> ⊢ (∑ i ∈ range dM, if bt I i = 1 ∧ i % 2 = k then 1 else 0) = 5 -/ exact h.1 I (mem_range.1 hI) k hk
  refine ⟨sdA I, ?_, a 0 (by omega), a 1 (by omega)⟩
  --> ⊢ #(dA I) = 5 + 5
  rw [← card_filter_add_card_filter_not (fun p => p%2 = 0)]; /-> ⊢ #({p ∈ dA I | p % 2 = 0}) + #({a ∈ dA I | ¬a % 2 = 0}) = 5 + 5 -/ simp [a]))
lemma dv_pos (v : CI.Vec) (x y : ℕ → ℝ) : 0 ≤ ∑ p ∈ range dM, ∑ q ∈ range dM, ∑ r ∈ range dM, ∑ s ∈ range dM,
    (if p%2 = q%2 ∧ r%2 = s%2 then 1 else 0)*dot dM (ann r (ann p v)) (ann s (ann q v))*(x p*x q*(y r*y s)) := by
  let u (A) (a b p r : ℕ) := (if p%2 = a then 1 else 0)*(if r%2 = b then 1 else 0)*x p*y r*ann r (ann p v) A
  have : 0 ≤ ∑ A ∈ (range dM).powerset, ∑ a ∈ range 2, ∑ b ∈ range 2, S2 (range dM) (u A a b)^2 := by positivity
  simp only [← S4_sq, ← S4_sum] at this; rw [S4_23] at this
  --> this : 0 ≤ S4 (range dM) fun p q r s => ∑ i ∈ (range dM).powerset, ∑ i_1 ∈ range 2, ∑ i_2 ∈ range 2, u i i_1 i_2 p r * u i i_1 i_2 q s
  refine this.trans_eq (sc fun p _ => sc fun q _ => sc fun r _ => sc fun s _ => ?_)
  --> p : ℕ;  x✝³ : p < dM;  q : ℕ;  x✝² : q < dM;  r : ℕ;  x✝¹ : r < dM;  s : ℕ;  x✝ : s < dM
  --> ⊢ (fun p q r s => ∑ i ∈ (range dM).powerset, ∑ i_1 ∈ range 2, ∑ i_2 ∈ range 2, u i i_1 i_2 p r * u i i_1 i_2 q s) p q r s = …
  simp only [dot_apply, mul_sum, sum_mul]; refine sum_congr rfl fun A _ => ?_
  --> A : Finset ℕ;  x✝ : A ∈ (range dM).powerset
  --> ⊢ ∑ i ∈ range 2, ∑ i_1 ∈ range 2, u A i i_1 p r * u A i i_1 q s = … * ((ann r) ((ann p) v) A * (ann s) ((ann q) v) A) * (x p * x q * (y r * y s))
  rcases Nat.mod_two_eq_zero_or_one p with a|a <;> rcases Nat.mod_two_eq_zero_or_one q with b|b <;> rcases Nat.mod_two_eq_zero_or_one r with c|c <;> rcases Nat.mod_two_eq_zero_or_one s with d|d <;>
    simp [u, sum_range_succ, a,b,c,d] <;> ring
end
end

-- Module Rot
section
noncomputable section
open QM Numerics Finset Real
abbrev RG := unitary (Space →L[ℝ] Space)
instance : ContinuousStar (Space →L[ℝ] Space) := ⟨ContinuousLinearMap.adjoint.continuous⟩
instance : CompactSpace RG := isCompact_iff_compactSpace.1 (Metric.isCompact_of_isClosed_isBounded isClosed_unitary
  (isBounded_iff_forall_norm_le.2 ⟨1, fun _ h => (CStarRing.norm_of_mem_unitary h).le⟩))
instance : SecondCountableTopology RG := TopologicalSpace.Subtype.secondCountableTopology _
instance (priority := high) : MeasureSpace RG := ⟨(Measure.haarMeasure ⊤).inv⟩
instance : IsProbabilityMeasure (volume : Measure RG) := ⟨by
  --> ⊢ volume Set.univ = 1
  change (Measure.haarMeasure ⊤).inv _ = _; rw [Measure.inv_apply]; /-> ⊢ (Measure.haarMeasure ⊤) Set.univ⁻¹ = 1 -/ exact Measure.haarMeasure_self⟩
instance : (volume : Measure RG).IsMulRightInvariant := inferInstanceAs (Measure.haarMeasure ⊤).inv.IsMulRightInvariant
def rot (Q : RG) : Space ≃ₗᵢ[ℝ] Space := Unitary.linearIsometryEquiv Q
def rt (Q : RG) (x : Space) : Space := rot Q x
@[fun_prop] lemma rt_c : Continuous fun p : RG × Space => rt p.1 p.2 := (continuous_subtype_val.comp continuous_fst).clm_apply continuous_snd
def kk (z : Space) : ℝ := 1 / max ‖z‖ 0.00005
@[fun_prop] lemma kk_c : Continuous kk := continuous_const.div (by fun_prop) fun _ => by positivity
lemma kk_b (z) : |kk z| ≤ 20000 := by
  rw [kk, abs_of_nonneg (by positivity), div_le_iff₀ (by positivity)]; /-> ⊢ 1 ≤ 20000 * max ‖z‖ 5e-5 -/ linarith [le_max_right ‖z‖ 0.00005]
lemma kk_eq {x y : Space} (hx : ‖x‖ < 2.95) (hy : 2.95005 ≤ ‖y‖) : kk (x-y) = 1/‖x-y‖ := by
  rw [kk, max_eq_left]; /-> ⊢ 5e-5 ≤ ‖x - y‖ -/ linarith [norm_sub_norm_le y x, norm_sub_rev x y]
lemma cint {X} [TopologicalSpace X] [MeasurableSpace X] [OpensMeasurableSpace X] [CompactSpace X] {μ : Measure X} [IsFiniteMeasure μ] {f : X → ℝ} (h : Continuous f) : Integrable f μ :=
  h.integrable_of_hasCompactSupport (.of_compactSpace _)
lemma rot_mean {x y : Space} (hx : ‖x‖ < 2.95) (hy : 2.95005 ≤ ‖y‖) : ∫ Q, kk (rt Q x-y) = 1/‖y‖ := by
  let G (x : Space) := ∫ Q, kk (rt Q x-y)
  have cG : Continuous G := by
    simpa using continuous_parametric_integral_of_continuous (μ := volume) (f := fun x Q => kk (rt Q x-y)) (by fun_prop) isCompact_univ
  have rad (x : Space) : G (‖x‖ • unit 0) = G x := by
    have e := Submodule.reflection_sub (v := x) (w := ‖x‖ • unit 0) (by simp [norm_smul, QM.unit])
    --> e : (ℝ ∙ (x - ‖x‖ • unit 0))ᗮ.reflection x = ‖x‖ • unit 0
    rw [← e]; generalize Submodule.reflection (ℝ ∙ (x - ‖x‖ • unit 0))ᗮ = R
    --> R : Space ≃ₗᵢ[ℝ] Space  ⊢ G (R x) = G x
    exact integral_mul_right_eq_self (fun Q => kk (rt Q x-y)) (Unitary.linearIsometryEquiv.symm R)
  let ρ (r : ℝ) := max 0 (2.95-r) * (G (r • unit 0)-1/‖y‖)
  have cρ : Continuous ρ := by fun_prop
  have z {r} (h : ¬ r < 2.95) : ρ r = 0 := mul_eq_zero_of_left (max_eq_left (by linarith)) _
  have I {f : Space → ℝ} (h : Continuous f) : Integrable fun x : Space => ρ ‖x‖*f x :=
    Continuous.integrable_of_hasCompactSupport (by fun_prop) (HasCompactSupport.intro (isCompact_closedBall 0 2.95) fun x hx => by rw [z (by simp at hx; linarith), zero_mul])
  have I1 : Integrable fun x : Space => ρ ‖x‖ := by simpa using I (continuous_const (y := 1))
  have N : ∫ x : Space, ρ ‖x‖*kk (x-y) = ∫ x : Space, ρ ‖x‖*(1/‖y‖) := by
    have e (x : Space) : ρ ‖x‖*kk (x-y) = ρ ‖x-0‖/‖x-y‖ := by
      by_cases h : ‖x‖ < 2.95; rw [kk_eq h hy, sub_zero, mul_one_div]; /-> h : ¬‖x‖ < 2.95 -/ simp [z h]
    have i := I (f := fun x => kk (x-y)) (by fun_prop)
    --> i : Integrable (fun x => ρ ‖x‖ * kk (x - y)) volume
    simp only [e] at i ⊢
    --> i : Integrable (fun x => ρ ‖x - 0‖ / ‖x - y‖) volume
    --> ⊢ ∫ (x : Space), ρ ‖x - 0‖ / ‖x - y‖ = ∫ (x : Space), ρ ‖x‖ * (1 / ‖y‖)
    rw [newton_shells cρ.measurable 0 y i, integral_fun_norm_addHaar volume fun r => ρ r*(1/‖y‖)]
    --> ⊢ ∫ (r : ℝ) in Set.Ioi 0, 4 * π * r ^ 2 * ρ r / max r ‖y - 0‖ = Module.finrank ℝ Space • volume.real (Metric.ball 0 1) • ∫ (y_1 : ℝ) in Set.Ioi 0, y_1 ^ (Module.finrank ℝ Space - 1) • (ρ y_1 * (1 / ‖y‖))
    simp only [nsmul_eq_mul, smul_eq_mul, ← integral_const_mul]; congr 1; ext r
    --> r : ℝ
    --> ⊢ 4 * π * r ^ 2 * ρ r / max r ‖y - 0‖ = ↑(Module.finrank ℝ Space) * (volume.real (Metric.ball 0 1) * (r ^ (Module.finrank ℝ Space - 1) * (ρ r * (1 / ‖y‖))))
    by_cases h : r < 2.95; swap; /-> h : ¬r < 2.95 -/ simp [z h]
    --> h : r < 2.95
    rw [sub_zero, max_eq_right (by linarith)]
    --> ⊢ 4 * π * r ^ 2 * ρ r / ‖y‖ = …
    simp [Measure.real, EuclideanSpace.volume_ball_fin_three, ENNReal.toReal_ofReal (show 0 ≤ π*4/3 by positivity)]; /-> ⊢ 4 * π * r ^ 2 * ρ r / ‖y‖ = 3 * (π * 4 / 3 * (r ^ 2 * (ρ r * ‖y‖⁻¹))) -/ ring
  have M : ∫ x : Space, ρ ‖x‖*G x = ∫ x : Space, ρ ‖x‖*kk (x-y) := by
    simp only [G, ← integral_const_mul]
    --> ⊢ ∫ (x : Space) (a : ↥RG), ρ ‖x‖ * kk (rt a x - y) = ∫ (x : Space), ρ ‖x‖ * kk (x - y)
    rw [integral_integral_swap ((I1.comp_fst volume).mul_bdd (c := 20000) (Continuous.aestronglyMeasurable (by fun_prop)) (.of_forall fun _ => kk_b _))]
    --> ⊢ ∫ (y_1 : ↥RG) (x : Space), ρ ‖x‖ * kk (rt y_1 x - y) = ∫ (x : Space), ρ ‖x‖ * kk (x - y)
    have e (Q) : ∫ x : Space, ρ ‖x‖*kk (rt Q x-y) = ∫ x : Space, ρ ‖x‖*kk (x-y) := by
      simpa [rt] using (rot Q).measurePreserving.integral_comp (rot Q).toHomeomorph.measurableEmbedding fun x => ρ ‖x‖*kk (x-y)
    simp [e]
  by_contra n
  --> n : ¬∫ (Q : ↥RG), kk (rt Q x - y) = 1 / ‖y‖  ⊢ False
  have n : G x-1/‖y‖ ≠ 0 := sub_ne_zero.2 n
  have := integral_pos_of_integrable_nonneg_nonzero (x := x) (by fun_prop) (I (f := fun x => G x-1/‖y‖) (by fun_prop))
    (fun x => by simp only [ρ, rad, mul_assoc]; /-> hx : ‖x✝‖ < 2.95;  n✝ : ¬∫ (Q : ↥RG), kk (rt Q x✝ - y) = 1 / ‖y‖;  n : G x✝ - 1 / ‖y‖ ≠ 0  ⊢ 0 x ≤ max 0 (2.95 - ‖x‖) * ((G x - 1 / ‖y‖) * (G x - 1 / ‖y‖)) -/ exact mul_nonneg (le_max_left _ _) (mul_self_nonneg _))
    (by simp only [ρ, rad]; /-> ⊢ max 0 (2.95 - ‖x‖) * (G x - 1 / ‖y‖) * (G x - 1 / ‖y‖) ≠ 0 -/ exact mul_ne_zero (mul_ne_zero (lt_max_of_lt_right (by linarith)).ne' n) n)
  --> this : 0 < ∫ (x : Space), ρ ‖x‖ * (G x - 1 / ‖y‖)
  simp only [mul_sub] at this
  --> this : 0 < ∫ (x : Space), ρ ‖x‖ * G x - ρ ‖x‖ * (1 / ‖y‖)
  rw [integral_sub (I cG) (I continuous_const)] at this; /-> this : 0 < (∫ (a : Space), ρ ‖a‖ * G a) - ∫ (a : Space), ρ ‖a‖ * (1 / ‖y‖) -/ linarith
lemma rt_n (Q x) : ‖rt Q x‖ = ‖x‖ := (rot Q).norm_map x
def kq (Q : Fin 13 → RG) (a b : Fin 13) (u v : Space) := kk (rt (Q a) u - (rt (Q b) v - (ctr a-ctr b)))
lemma far2 {a b : Fin 13} (h : a ≠ b) (Q) {v} (hv : ‖v‖ < 2.95) : 2.95005 ≤ ‖rt Q v - (ctr a-ctr b)‖ := by
  linarith [ctr_far a.2 b.2 (Fin.val_ne_of_ne h), norm_sub_norm_le (ctr a-ctr b) (rt Q v), norm_sub_rev (ctr a-ctr b) (rt Q v), rt_n Q v]
lemma kq_eq {a b} (h : a ≠ b) (Q) {u v} (hu : ‖u‖ < 2.95) (hv : ‖v‖ < 2.95) : kq Q a b u v = 1/‖rt (Q a) u+ctr a-(rt (Q b) v+ctr b)‖ := by
  rw [kq, kk_eq (by rwa [rt_n]) (far2 h _ hv)]; congr 2; /-> ⊢ rt (Q a) u - (rt (Q b) v - (ctr ↑a - ctr ↑b)) = rt (Q a) u + ctr ↑a - (rt (Q b) v + ctr ↑b) -/ abel
lemma kq_mean {a b} (h : a ≠ b) {u v} (hu : ‖u‖ < 2.95) (hv : ‖v‖ < 2.95) : HI (fun Q => kq Q a b u v) (1/‖ctr a-ctr b‖) := by
  refine ⟨cint (by unfold kq; fun_prop), ?_⟩
  --> ⊢ ∫ (x : Fin 13 → ↥RG), (fun Q => kq Q a b u v) x = 1 / ‖ctr ↑a - ctr ↑b‖
  have m : (volume : Measure (Fin 13 → RG)).map (fun Q => (Q b, Q a)) = volume.prod volume := by
    have := ((ProbabilityTheory.iIndepFun_pi (μ := fun _ : Fin 13 => (volume : Measure RG)) (X := fun _ x => x) fun _ => aemeasurable_id).indepFun h.symm).map_prod_eq_prod_map_map (measurable_pi_apply _).aemeasurable (measurable_pi_apply _).aemeasurable
    --> this : Measure.map (fun ω => (ω b, ω a)) (Measure.pi fun x => volume) = (Measure.map (fun f => f b) (Measure.pi fun x => volume)).prod (Measure.map (fun f => f a) (Measure.pi fun x => volume))
    exact this.trans (congrArg₂ _ (measurePreserving_eval _ b).map_eq (measurePreserving_eval _ a).map_eq)
  have c : Continuous fun p : RG × RG => kk (rt p.2 u - (rt p.1 v - (ctr a-ctr b))) := by fun_prop
  refine (integral_map (φ := fun Q : Fin 13 → RG => (Q b, Q a)) (by fun_prop : Measurable _).aemeasurable c.aestronglyMeasurable).symm.trans ?_
  --> ⊢ ∫ (y : ↥RG × ↥RG), kk (rt y.2 u - (rt y.1 v - (ctr ↑a - ctr ↑b))) ∂Measure.map (fun Q => (Q b, Q a)) volume = 1 / ‖ctr ↑a - ctr ↑b‖
  have f : 2.95005 ≤ ‖ctr a-ctr b‖ := by linarith [ctr_far a.2 b.2 (Fin.val_ne_of_ne h)]
  rw [m, integral_prod _ (cint c), ← rot_mean hv f]; congr 1; ext Q
  --> Q : ↥RG
  --> ⊢ ∫ (y : ↥RG), kk (rt (Q, y).2 u - (rt (Q, y).1 v - (ctr ↑a - ctr ↑b))) ∂volume = kk (rt Q v - (ctr ↑a - ctr ↑b))
  exact (rot_mean hu (far2 h Q hv)).trans (kk_eq (by rwa [rt_n]) f).symm
abbrev YY := Fin 13 → Config 10
instance : SigmaFinite (volume : Measure YY) :=
  have : SigmaFinite (volume : Measure (Config 10)) := inferInstance
  Measure.pi.sigmaFinite _
def itr (Q : Fin 13 → RG) (y : YY) := ∑ a, ∑ b ∈ univ.erase a, (1/2*∑ i, ∑ j, kq Q a b (y a i) (y b j) - 10*∑ i, kq Q a b (y a i) 0 + 50*kq Q a b 0 0)
lemma itr_c : Continuous fun p : (Fin 13 → RG) × YY => itr p.1 p.2 := by
  have k (a b) {u v : (Fin 13 → RG) × YY → Space} (hu : Continuous u) (hv : Continuous v) : Continuous fun p => kq p.1 a b (u p) (v p) :=
    kk_c.comp ((rt_c.comp (((continuous_apply a).comp continuous_fst).prodMk hu)).sub ((rt_c.comp (((continuous_apply b).comp continuous_fst).prodMk hv)).sub continuous_const))
  have y (a i) : Continuous fun p : (Fin 13 → RG) × YY => p.2 a i := (continuous_apply_apply a i).comp continuous_snd
  exact continuous_finsetSum _ fun a _ => continuous_finsetSum _ fun b _ => (((continuous_finsetSum _ fun i _ => continuous_finsetSum _ fun j _ => k a b (y a i) (y b j)).const_mul _).sub
    ((continuous_finsetSum _ fun i _ => k a b (y a i) continuous_const).const_mul _)).add ((k a b continuous_const continuous_const).const_mul _)
lemma itr_b : ∃ C, ∀ Q y, |itr Q y| ≤ C := ⟨_, fun _ _ => (abs_sum_le_sum_abs _ _).trans (sum_le_sum fun _ _ => (abs_sum_le_sum_abs _ _).trans (sum_le_sum (g := fun _ => 4000000) fun _ _ => by
  --> ⊢ |1 / 2 * ∑ i, ∑ j, kq x✝⁵ x✝³ x✝¹ (x✝⁴ x✝³ i) (x✝⁴ x✝¹ j) - 10 * ∑ i, kq x✝⁵ x✝³ x✝¹ (x✝⁴ x✝³ i) 0 + 50 * kq x✝⁵ x✝³ x✝¹ 0 0| ≤ 4000000
  have s {f : Fin 10 → ℝ} {c} (h : ∀ i, |f i| ≤ c) : |∑ i, f i| ≤ 10*c := ((abs_sum_le_sum_abs _ _).trans (sum_le_sum fun i _ => h i)).trans (by simp)
  have t {x y z : ℝ} (a : |x| ≤ 10*(10*20000)) (b : |y| ≤ 10*20000) (c : |z| ≤ 20000) : |1/2*x-10*y+50*z| ≤ 4000000 := by
    rw [abs_le] at *; /-> a : -(10 * (10 * 20000)) ≤ x ∧ x ≤ 10 * (10 * 20000);  b : -(10 * 20000) ≤ y ∧ y ≤ 10 * 20000;  c : -20000 ≤ z ∧ z ≤ 20000  ⊢ -4000000 ≤ 1 / 2 * x - 10 * y + 50 * z ∧ 1 / 2 * x - 10 * y + 50 * z ≤ 4000000 -/ constructor <;> linarith [a.1,a.2,b.1,b.2,c.1,c.2]
  exact t (s fun _ => s fun _ => kk_b _) (s fun _ => kk_b _) (kk_b _)))⟩
lemma ex_rot {w : YY → ℝ} (hw : Integrable w) (h : ∀ y, w y ≠ 0 → ∀ a i, ‖y a i‖ < 2.95) : ∃ Q, ∃ v ≤ 0, HI (fun y => w y*itr Q y) v := by
  obtain ⟨C,hC⟩ := itr_b
  --> C : ℝ;  hC : ∀ (Q : Fin 13 → ↥RG) (y : YY), |itr Q y| ≤ C
  have I : Integrable (Function.uncurry fun Q y => w y*itr Q y) (volume.prod volume) :=
    (hw.comp_snd volume).mul_bdd (c := C) itr_c.aestronglyMeasurable (.of_forall fun _ => hC _ _)
  obtain ⟨Q,hQ⟩ := exists_le_integral I.integral_prod_left
  --> Q : Fin 13 → ↥RG
  --> hQ : ∫ (y : YY), Function.uncurry (fun Q y => w y * itr Q y) (Q, y) ≤ ∫ (a : Fin 13 → ↥RG) (y : YY), Function.uncurry (fun Q y => w y * itr Q y) (a, y)
  refine ⟨Q, _, hQ.trans_eq ((integral_integral_swap I).trans (integral_eq_zero_of_ae (.of_forall fun y => ?_))), hw.mul_bdd (c := C) (itr_c.comp (Continuous.prodMk_right Q)).aestronglyMeasurable (.of_forall fun _ => hC _ _), rfl⟩
  --> y : YY  ⊢ (fun y => ∫ (x : Fin 13 → ↥RG), w y * itr x y) y = 0 y
  by_cases z : w y = 0; /-> z : w y = 0 -/ simp [z]
  --> z : ¬w y = 0
  have k := h y z; have o : ‖(0:Space)‖ < 2.95 := by norm_num
  --> k : ∀ (a : Fin 13) (i : Fin 10), ‖y a i‖ < 2.95
  refine (integral_const_mul _ _).trans (mul_eq_zero_of_right _ (Eq.trans (HI.sum fun a _ => HI.sum fun b hb =>
    have n := (ne_of_mem_erase hb).symm
    (((HI.sum fun i _ => HI.sum fun j _ => kq_mean n (k a i) (k b j)).mul _).sub ((HI.sum fun i _ => kq_mean n (k a i) o).mul _)).add ((kq_mean n o o).mul _)).2 ?_))
  --> ⊢ ∑ i, ∑ i_1 ∈ univ.erase i, (1 / 2 * ∑ i_2, ∑ i_3, 1 / ‖ctr ↑i - ctr ↑i_1‖ - 10 * ∑ i_2, 1 / ‖ctr ↑i - ctr ↑i_1‖ + 50 * (1 / ‖ctr ↑i - ctr ↑i_1‖)) = 0
  exact sum_eq_zero fun _ _ => sum_eq_zero fun _ _ => by simp; /-> x✝³ : Fin 13;  x✝² : x✝³ ∈ univ;  x✝¹ : Fin 13;  x✝ : x✝¹ ∈ univ.erase x✝³  ⊢ 2⁻¹ * (10 * (10 * ‖ctr ↑x✝³ - ctr ↑x✝¹‖⁻¹)) - 10 * (10 * ‖ctr ↑x✝³ - ctr ↑x✝¹‖⁻¹) + 50 * ‖ctr ↑x✝³ - ctr ↑x✝¹‖⁻¹ = 0 -/ ring
end
end

-- Module Glue
section
noncomputable section
open QM Numerics Finset Real
set_option synthInstance.maxHeartbeats 200000
set_option maxHeartbeats 600000
def eE : Fin 13 × Fin 10 ≃ Fin 130 where
  toFun p := ⟨5*p.1+p.2%5+65*(p.2/5), by omega⟩
  invFun n := (⟨n%65/5, by omega⟩, ⟨n%5+5*(n/65), by omega⟩)
  left_inv := by intro p; /-> p : Fin 13 × Fin 10  ⊢ (fun n => (⟨↑n % 65 / 5, ⋯⟩, ⟨↑n % 5 + 5 * (↑n / 65), ⋯⟩)) ((fun p => ⟨5 * ↑p.1 + ↑p.2 % 5 + 65 * (↑p.2 / 5), ⋯⟩) p) = p -/ ext <;> simp <;> omega
  right_inv := by intro p; ext; simp; /-> p : Fin 130  ⊢ 5 * (↑p % 65 / 5) + ↑p % 5 + 65 * ((↑p % 5 + 5 * (↑p / 65)) / 5) = ↑p -/ omega
def blk (n : Fin 130) := (eE.symm n).1
lemma lab_sign {N} {L : Type} (l : Fin N → L) {f : Config N → ℝ} (h : ∀ i j, i ≠ j → l i = l j → ∀ x, f (x ∘ Equiv.swap i j) = -f x)
    (σ : Equiv.Perm (Fin N)) (k : ∀ i, l (σ i) = l i) (x) : f (x ∘ σ) = σ.sign * f x := …  -- left out, as it's proved elsewhere
lemma glue {N up : ℕ} (blk : Fin N → Fin 13) {f : Config N → ℝ} (hf : Trial f) (sp : ∀ x i, 2.95 < ‖x i-ctr (blk i)‖ → f x = 0)
    (an : ∀ i j, i ≠ j → (blk i, i.val < up) = (blk j, j.val < up) → ∀ x, f (x ∘ Equiv.swap i j) = -f x) {E} (h : (molecule N up nuclei).energy f < E*∫ x, f x^2) : (molecule N up nuclei).groundEnergy < E := by
  have R := regular_molecule N up nuclei
  --> R : Regular (molecule N up nuclei)
  refine R.groundEnergy_lt ((smoothable_pauli up).admits (trial_antisym up hf) (pauli_antisym _ _)) ?_
  --> ⊢ (molecule N up nuclei).energy (antisym up f) < E * ∫ (x : Config N), antisym up f x ^ 2
  let κ (p) : ℝ := if ∀ i, blk ((spinPerm N up p).symm i) = blk i then 1 else 0
  have K (p) : qm_perm_sign N up p * form (molecule N up nuclei) f (fun x => f (x ∘ (spinPerm N up p).symm)) = κ p*(molecule N up nuclei).energy f ∧
      qm_perm_sign N up p * ∫ x, f x*f (x ∘ (spinPerm N up p).symm) = κ p*∫ x, f x^2 := by
    obtain ⟨kp,-,sg,-⟩ := Antisymmetry.perm_spec (N := N) up le_rfl p
    --> kp : Antisymmetry.Keeps up N (Antisymmetry.perm N up N p)
    --> sg : qm_perm_sign N up p = ↑↑(Equiv.Perm.sign (Antisymmetry.perm N up N p))
    rw [← spinPerm] at kp sg
    --> kp : Antisymmetry.Keeps up N (spinPerm N up p)
    --> sg : qm_perm_sign N up p = ↑↑(Equiv.Perm.sign (spinPerm N up p))
    simp only [κ]; generalize spinPerm N up p = σ at *
    --> σ : Equiv.Perm (Fin N);  kp : Antisymmetry.Keeps up N σ
    --> sg : qm_perm_sign N up p = ↑↑(Equiv.Perm.sign σ)
    --> ⊢ (qm_perm_sign N up p * form (molecule N up nuclei) f fun x => f (x ∘ ⇑(Equiv.symm σ))) = (if ∀ (i : Fin N), blk ((Equiv.symm σ) i) = blk i then 1 else 0) * (molecule N up nuclei).energy f ∧ qm_perm_sign N up p * ∫ (x : Config N), f x * f (x ∘ ⇑(Equiv.symm σ)) = (if ∀ (i : Fin N), blk ((Equiv.symm σ) i) = blk i then 1 else 0) * ∫ (x : Config N), f x ^ 2
    split_ifs with k
    --> k : ∀ (i : Fin N), blk ((Equiv.symm σ) i) = blk i
    --> ⊢ … = 1 * (molecule N up nuclei).energy f ∧ … = 1 * ∫ (x : Config N), f x ^ 2
    · simp only [lab_sign _ an σ.symm fun i => Prod.ext (k i) (by simpa using (kp (σ.symm i)).1.symm), Equiv.Perm.sign_symm, ← sg]
      --> ⊢ (qm_perm_sign N up p * form (molecule N up nuclei) f fun x => qm_perm_sign N up p * f x) = 1 * (molecule N up nuclei).energy f ∧ qm_perm_sign N up p * ∫ (x : Config N), f x * (qm_perm_sign N up p * f x) = 1 * ∫ (x : Config N), f x ^ 2
      rw [form_comm, form_const_mul, form_self]
      --> ⊢ qm_perm_sign N up p * (qm_perm_sign N up p * (molecule N up nuclei).energy f) = 1 * (molecule N up nuclei).energy f ∧ …
      simp only [mul_left_comm (f _), integral_const_mul, Antisymmetry.sign_mul_sign, one_mul, sq, and_self]
    --> k : ¬∀ (i : Fin N), blk ((Equiv.symm σ) i) = blk i
    --> ⊢ … = 0 * (molecule N up nuclei).energy f ∧ … = 0 * ∫ (x : Config N), f x ^ 2
    obtain ⟨i,hi⟩ := not_forall.1 k
    --> i : Fin N;  hi : ¬blk ((Equiv.symm σ) i) = blk i
    have z (g : Config N → ℝ) (c) (h : ∀ x, 2.95 < ‖x (σ.symm i)-c‖ → g x = 0) (x) (hx : 2.95 < ‖x (σ.symm i)-c‖) : g x = 0 ∧ ∀ v, pd v g x = 0 := by
      have : g =ᶠ[nhds x] fun _ => 0 := (continuousAt_const.eventually_lt (g := fun x : Config N => ‖x (σ.symm i)-c‖) ((continuous_apply _).sub continuous_const).norm.continuousAt hx).mono h
      --> this : g =ᶠ[nhds x] fun x => 0
      exact ⟨h x hx, by simp [pd, this.fderiv_eq]⟩
    have Z (x : Config N) := Or.imp (z f _ (fun x => sp x _) x) (z (fun x => f (x ∘ σ.symm)) _ (fun x => sp (x ∘ σ.symm) i) x)
      (by by_contra! n; /-> x : Config N;  n : ‖x ((Equiv.symm σ) i) - ctr ↑(blk ((Equiv.symm σ) i))‖ ≤ 2.95 ∧ ‖x ((Equiv.symm σ) i) - ctr ↑(blk i)‖ ≤ 2.95  ⊢ False -/ linarith [n.1, n.2, ctr_tri (Fin.is_lt _) (Fin.is_lt _) (Fin.val_ne_of_ne hi) (x (σ.symm i))])
    --> Z : ∀ (x : Config N), (f x = 0 ∧ ∀ (v : Config N), pd v f x = 0) ∨ f (x ∘ ⇑(Equiv.symm σ)) = 0 ∧ ∀ (v : Config N), pd v (fun x => f (x ∘ ⇑(Equiv.symm σ))) x = 0
    simp only [zero_mul]
    --> ⊢ (qm_perm_sign N up p * form (molecule N up nuclei) f fun x => f (x ∘ ⇑(Equiv.symm σ))) = 0 ∧ qm_perm_sign N up p * ∫ (x : Config N), f x * f (x ∘ ⇑(Equiv.symm σ)) = 0
    constructor <;> refine mul_eq_zero_of_right _ (integral_eq_zero_of_ae (.of_forall fun x => ?_)) <;> rcases Z x with e|e <;> simp [e.1, e.2]
  obtain ⟨p,hp,e⟩ := Antisymmetry.perm_surjective (N := N) (up := up) le_rfl (σ := 1) fun i => by simp
  --> p : ℕ;  hp : p < qm_perms N up;  e : Antisymmetry.perm N up N p = 1
  rw [← form_self, form_antisym R.weight (fun _ _ => rfl) (fun _ _ => molecule_potential_comp _ _ _) hf hf]
  --> ⊢ (↑(qm_perms N up) * ∑ p ∈ range (qm_perms N up), qm_perm_sign N up p * form (molecule N up nuclei) f fun x => f (x ∘ ⇑(Equiv.symm (spinPerm N up p)))) < …
  simp only [sq]; rw [integral_antisym hf.memLp hf.memLp]; simp only [K, ← sum_mul]
  --> ⊢ ↑(qm_perms N up) * ((∑ i ∈ range (qm_perms N up), κ i) * (molecule N up nuclei).energy f) < E * (↑(qm_perms N up) * ((∑ i ∈ range (qm_perms N up), κ i) * ∫ (x : Config N), f x ^ 2))
  rw [mul_left_comm E, mul_left_comm E]
  --> ⊢ … < ↑(qm_perms N up) * ((∑ i ∈ range (qm_perms N up), κ i) * (E * ∫ (x : Config N), f x ^ 2))
  refine mul_lt_mul_of_pos_left (mul_lt_mul_of_pos_left h (sum_pos' (fun _ _ => by simp only [κ]; positivity) ⟨p, mem_range.2 hp, ?_⟩)) (Nat.cast_pos.2 (by omega))
  --> ⊢ 0 < κ p
  simp only [κ]; rw [if_pos fun i => by rw [spinPerm, e]; rfl]; /-> ⊢ 0 < 1 -/ exact one_pos
def LQ (Q : Fin 13 → RG) : Config 130 ≃L[ℝ] YY := LinearEquiv.toContinuousLinearEquiv {
  toFun x a i := (rot (Q a)).symm (x (eE (a,i)))
  invFun y n := rot (Q (eE.symm n).1) (y (eE.symm n).1 (eE.symm n).2)
  map_add' _ _ := by funext a i; /-> a : Fin 13;  i : Fin 10  ⊢ (rot (Q a)).symm ((x✝¹ + x✝) (eE (a, i))) = ((fun a i => (rot (Q a)).symm (x✝¹ (eE (a, i)))) + fun a i => (rot (Q a)).symm (x✝ (eE (a, i)))) a i -/ simp
  map_smul' _ _ := by funext a i; /-> a : Fin 13;  i : Fin 10  ⊢ (rot (Q a)).symm ((x✝¹ • x✝) (eE (a, i))) = ((RingHom.id ℝ) x✝¹ • fun a i => (rot (Q a)).symm (x✝ (eE (a, i)))) a i -/ simp
  left_inv _ := by simp
  right_inv _ := by simp }
lemma LQ_a (Q x a i) : LQ Q x a i = (rot (Q a)).symm (x (eE (a,i))) := rfl
lemma half {N} (f : Fin N → Space) : ∑ i, ∑ j ∈ Iio i, 1/‖f i-f j‖ = 1/2*∑ i, ∑ j, 1/‖f i-f j‖ := by
  have e (i j) : 1/‖f i-f j‖ = (if j < i then 1/‖f i-f j‖ else 0) + if i < j then 1/‖f j-f i‖ else 0 := by
    rcases lt_trichotomy i j with h|h|h
    --> h : i < j
    · simp [h, h.not_gt, norm_sub_rev]
    --> h : i = j
    · simp [h]
    --> h : j < i
    · simp [h, h.not_gt]
  conv_rhs => enter [2,2,i,2,j]; rw [e]
  --> ⊢ ∑ i, ∑ j < i, 1 / ‖f i - f j‖ = 1 / 2 * ∑ i, ∑ j, ((if j < i then 1 / ‖f i - f j‖ else 0) + if i < j then 1 / ‖f j - f i‖ else 0)
  simp only [sum_add_distrib]; conv_rhs => enter [2,2]; rw [sum_comm]
  --> ⊢ ∑ i, ∑ j < i, 1 / ‖f i - f j‖ = 1 / 2 * ((∑ x, ∑ x_1, if x_1 < x then 1 / ‖f x - f x_1‖ else 0) + ∑ y, ∑ x, if x < y then 1 / ‖f y - f x‖ else 0)
  simp only [← sum_filter, filter_gt_eq_Iio]; /-> ⊢ ∑ i, ∑ j < i, 1 / ‖f i - f j‖ = 1 / 2 * (∑ i, ∑ j < i, 1 / ‖f i - f j‖ + ∑ i, ∑ j < i, 1 / ‖f i - f j‖) -/ ring
def atm := molecule 10 5 [(10,0)]
lemma sumE (f : Fin 130 → ℝ) : ∑ n, f n = ∑ a, ∑ i, f (eE (a,i)) := by rw [← eE.sum_comp, Fintype.sum_prod_type]
lemma pot_split (Q) (x : Config 130) (y : YY) (e : ∀ a i, x (eE (a,i)) = rt (Q a) (y a i)+ctr a) (h : ∀ a i, ‖y a i‖ < 2.95) :
    (molecule 130 65 nuclei).potential x = ∑ a, atm.potential (y a) + itr Q y := by
  have n : enn = 100*∑ a : Fin 13, ∑ b ∈ Iio a, 1/‖ctr a-ctr (b:Fin 13)‖ := by
    rw [enn, sum_range]; simp only [mul_sum, ctr_d, mul_one_div]; refine sum_congr rfl fun a _ => ?_
    --> a : Fin 13;  x✝ : a ∈ univ  ⊢ ∑ b ∈ range ↑a, 100 / nD (↑a) b = ∑ x < a, 100 / nD ↑a ↑x
    rw [← Nat.Iio_eq_range, ← Fin.map_valEmbedding_Iio, sum_map]; /-> ⊢ ∑ x < a, 100 / nD (↑a) (Fin.valEmbedding x) = ∑ x < a, 100 / nD ↑a ↑x -/ rfl
  trans ∑ a, ∑ b, (1/2*∑ i, ∑ j, 1/‖x (eE (a,i))-x (eE (b,j))‖ - 10*∑ i, 1/‖x (eE (a,i))-ctr b‖ + 50*(1/‖ctr a-ctr b‖))
  --> ⊢ … = ∑ a, ∑ b, (1 / 2 * ∑ i, ∑ j, 1 / ‖x (eE (a, i)) - x (eE (b, j))‖ - 10 * ∑ i, 1 / ‖x (eE (a, i)) - ctr ↑b‖ + 50 * (1 / ‖ctr ↑a - ctr ↑b‖))
  · rw [pot_eq, n, sum_sub_distrib, half, half fun a : Fin 13 => ctr a]
    --> ⊢ 1 / 2 * ∑ i, ∑ j, 1 / ‖x i - x j‖ - ∑ x_1, ∑ a ∈ range 13, 10 / ‖x x_1 - ctr a‖ + 100 * (1 / 2 * ∑ i, ∑ j, 1 / ‖ctr ↑i - ctr ↑j‖) = …
    simp only [sumE, sum_range, sum_add_distrib, sum_sub_distrib, mul_sum]; congr 1; congr 1
    --> ⊢ ∑ x_1, ∑ x_2, ∑ x_3, ∑ i, 1 / 2 * (1 / ‖x (eE (x_1, x_2)) - x (eE (x_3, i))‖) = ∑ x_1, ∑ x_2, ∑ x_3, ∑ i, 1 / 2 * (1 / ‖x (eE (x_1, x_3)) - x (eE (x_2, i))‖)
    all_goals first | (refine sum_congr rfl fun _ _ => sum_comm.trans ?_; sring) | sring
  --> ⊢ ∑ a, ∑ b, (1 / 2 * ∑ i, ∑ j, 1 / ‖x (eE (a, i)) - x (eE (b, j))‖ - 10 * ∑ i, 1 / ‖x (eE (a, i)) - ctr ↑b‖ + 50 * (1 / ‖ctr ↑a - ctr ↑b‖)) = ∑ a, atm.potential (y a) + itr Q y
  rw [itr, ← sum_add_distrib]; refine sum_congr rfl fun a _ => ?_
  --> a : Fin 13;  x✝ : a ∈ univ
  --> ⊢ … = atm.potential (y a) + ∑ b ∈ univ.erase a, (1 / 2 * ∑ i, ∑ j, kq Q a b (y a i) (y b j) - 10 * ∑ i, kq Q a b (y a i) 0 + 50 * kq Q a b 0 0)
  rw [← add_sum_erase _ _ (mem_univ a)]; refine congrArg₂ _ ?_ (sum_congr rfl fun b hb => ?_)
  --> ⊢ 1 / 2 * ∑ i, ∑ j, 1 / ‖x (eE (a, i)) - x (eE (a, j))‖ - 10 * ∑ i, 1 / ‖x (eE (a, i)) - ctr ↑a‖ + 50 * (1 / ‖ctr ↑a - ctr ↑a‖) = atm.potential (y a)
  · simp only [atm, molecule, coulomb, sum_sub_distrib, half (y a)]
    --> ⊢ … = 1 / 2 * ∑ i, ∑ j, 1 / ‖y a i - y a j‖ - ∑ x, (List.map (fun n => n.1 / ‖y a x - n.2‖) [(10, 0)]).sum + nuclearRepulsion [(10, 0)]
    simp [e, rt, ← map_sub, nuclearRepulsion, mul_sum, div_eq_mul_inv]
  --> b : Fin 13;  hb : b ∈ univ.erase a  ⊢ … + 50 * (1 / ‖ctr ↑a - ctr ↑b‖) = … + 50 * kq Q a b 0 0
  have n := (ne_of_mem_erase hb).symm; have o : ‖(0:Space)‖ < 2.95 := by norm_num
  --> n : a ≠ b
  simp only [kq_eq n Q, h, o, e]; /-> ⊢ 1 / 2 * ∑ x, ∑ x_1, 1 / ‖rt (Q a) (y a x) + ctr ↑a - (rt (Q b) (y b x_1) + ctr ↑b)‖ - 10 * ∑ x, 1 / ‖rt (Q a) (y a x) + ctr ↑a - ctr ↑b‖ + 50 * (1 / ‖ctr ↑a - ctr ↑b‖) = 1 / 2 * ∑ x, ∑ x_1, 1 / ‖rt (Q a) (y a x) + ctr ↑a - (rt (Q b) (y b x_1) + ctr ↑b)‖ - 10 * ∑ x, 1 / ‖rt (Q a) (y a x) + ctr ↑a - (rt (Q b) 0 + ctr ↑b)‖ + 50 * (1 / ‖rt (Q a) 0 + ctr ↑a - (rt (Q b) 0 + ctr ↑b)‖) -/ simp [rt]
lemma rot_sq (l : Space →L[ℝ] ℝ) (R : Space ≃ₗᵢ[ℝ] Space) : ∑ k, l (R (unit k))^2 = ∑ k, l (unit k)^2 := by
  simpa [QM.unit] using (((EuclideanSpace.basisFun (Fin 3) ℝ).map R).norm_dual l).symm.trans ((EuclideanSpace.basisFun (Fin 3) ℝ).norm_dual l)
instance : (volume : Measure YY).IsAddHaarMeasure :=
  have : (volume : Measure (Config 10)).IsAddHaarMeasure := inferInstance
  Measure.pi.isAddHaarMeasure _
lemma cluster {ψ : Config 10 → ℝ} (hψ : Trial ψ) (pa : Pauli 5 ψ) (sp : ∀ x, ψ x ≠ 0 → ∀ i, ‖x i‖ < 2.95) (p : 0 < ∫ x, ψ x^2) {E} (h : atm.energy ψ < E*∫ x, ψ x^2) : quantity < 13*E := by
  let Ψ (y : YY) := ∏ a, ψ (y a)
  have tΨ : Trial Ψ := Trial.prod fun _ => hψ
  have sΨ (y) (h : Ψ y ≠ 0) (a) := sp _ (prod_ne_zero_iff.1 h a (mem_univ a))
  --> sΨ : ∀ (y : YY), Ψ y ≠ 0 → ∀ (a : Fin 13) (i : Fin 10), ‖y a i‖ < 2.95
  have W : HI (fun y => Ψ y^2) ((∫ x, ψ x^2)^13) := ⟨by fun_prop, by simp only [Ψ, ← prod_pow]; rw [integral_fintype_prod_volume_eq_prod fun _ x => ψ x^2]; /-> ⊢ ∏ i, ∫ (x : Config 10), ψ x ^ 2 = (∫ (x : Config 10), ψ x ^ 2) ^ 13 -/ simp⟩
  obtain ⟨Q,v,v0,V⟩ := ex_rot W.1 fun y h => sΨ y (by simpa using h)
  --> Q : Fin 13 → ↥RG;  v : ℝ;  v0 : v ≤ 0;  V : HI (fun y => Ψ y ^ 2 * itr Q y) v
  let R : Config 130 := fun n => ctr (blk n)
  let f (x) := Ψ (LQ Q (x-R))
  have be (a i) : blk (eE (a,i)) = a := by simp [blk]
  obtain ⟨c,c0,hc⟩ : ∃ c : ℝ, 0 < c ∧ ∀ g : Config 130 → ℝ, ∫ x, g x = c*∫ y, g ((LQ Q).symm y+R) := by
    have : (volume : Measure (Config 130)).IsAddHaarMeasure := Measure.pi.isAddHaarMeasure _
    have := (LQ Q).isAddHaarMeasure_map volume
    --> this : (Measure.map (⇑(LQ Q)) volume).IsAddHaarMeasure
    refine ⟨_, NNReal.coe_pos.2 (Measure.addHaarScalarFactor_pos_of_isAddHaarMeasure (volume.map (LQ Q)) volume), fun g => ?_⟩
    --> g : Config 130 → ℝ
    --> ⊢ ∫ (x : Config 130), g x = ↑((Measure.map (⇑(LQ Q)) volume).addHaarScalarFactor volume) * ∫ (y : YY), g ((LQ Q).symm y + R)
    rw [← smul_eq_mul, ← NNReal.smul_def, ← integral_smul_nnreal_measure, ← Measure.isAddLeftInvariant_eq_smul]
    --> ⊢ ∫ (x : Config 130), g x = ∫ (x : YY), g ((LQ Q).symm x + R) ∂Measure.map (⇑(LQ Q)) volume
    refine Eq.trans ?_ ((LQ Q).toHomeomorph.measurableEmbedding.integral_map _).symm
    --> ⊢ ∫ (x : Config 130), g x = ∫ (x : Config 130), g ((LQ Q).symm ((LQ Q).toHomeomorph x) + R) ∂volume
    simp [integral_add_right_eq_self]
  have fe (y) : f ((LQ Q).symm y+R) = Ψ y := by simp [f]
  refine glue blk (f := f) ?_ (fun x n hn => ?_) (fun m n ne e x => ?_) ?_
  --> ⊢ Trial f
  · have : Trial fun x => Ψ (LQ Q x) := tΨ.comp ⟨.of_lipschitz (LQ Q).lipschitz, ‖(LQ Q).symm.toContinuousLinearMap‖, fun x => by
      --> x : Config 130  ⊢ ‖x‖ ≤ ‖↑(LQ Q).symm‖ * (1 + ‖(LQ Q) x‖)
      have := (LQ Q).symm.toContinuousLinearMap.le_opNorm_of_le (show ‖LQ Q x‖ ≤ 1+‖LQ Q x‖ by linarith); /-> this : ‖↑(LQ Q).symm ((LQ Q) x)‖ ≤ ‖↑(LQ Q).symm‖ * (1 + ‖(LQ Q) x‖) -/ simpa using this⟩
    exact this.comp (A := fun x => x-R) (by fun_prop)
  --> x : Config 130;  n : Fin 130;  hn : 2.95 < ‖x n - ctr ↑(blk n)‖  ⊢ f x = 0
  · obtain ⟨⟨a,i⟩,rfl⟩ := eE.surjective n
    --> a : Fin 13;  i : Fin 10;  hn : 2.95 < ‖x (eE (a, i)) - ctr ↑(blk (eE (a, i)))‖
    by_contra z; have := sΨ _ z a i
    --> z : ¬f x = 0;  this : ‖(LQ Q) (x - R) a i‖ < 2.95  ⊢ False
    rw [LQ_a, LinearIsometryEquiv.norm_map] at this; /-> this : ‖(x - R) (eE (a, i))‖ < 2.95 -/ exact lt_asymm this hn
  --> m n : Fin 130;  ne : m ≠ n;  e : (blk m, ↑m < 65) = (blk n, ↑n < 65);  x : Fin 130 → Space
  --> ⊢ f (x ∘ ⇑(Equiv.swap m n)) = -f x
  · obtain ⟨⟨a,i⟩,rfl⟩ := eE.surjective m; obtain ⟨⟨b,j⟩,rfl⟩ := eE.surjective n
    --> a : Fin 13;  i : Fin 10;  b : Fin 13;  j : Fin 10;  ne : eE (a, i) ≠ eE (b, j)
    --> e : (blk (eE (a, i)), ↑(eE (a, i)) < 65) = (blk (eE (b, j)), ↑(eE (b, j)) < 65)
    --> ⊢ f (x ∘ ⇑(Equiv.swap (eE (a, i)) (eE (b, j)))) = -f x
    simp only [be, Prod.mk.injEq, eq_iff_iff] at e; obtain ⟨rfl,e⟩ := e
    --> ne : eE (a, i) ≠ eE (a, j);  e : ↑(eE (a, i)) < 65 ↔ ↑(eE (a, j)) < 65
    --> ⊢ f (x ∘ ⇑(Equiv.swap (eE (a, i)) (eE (a, j)))) = -f x
    simp only [f, Ψ, ← mul_prod_erase _ _ (mem_univ a)]
    --> ⊢ ψ ((LQ Q) (x ∘ … - R) a) * ∏ a_1 ∈ univ.erase a, ψ ((LQ Q) (x ∘ ⇑(Equiv.swap (eE (a, i)) (eE (a, j))) - R) a_1) = -(ψ ((LQ Q) (x - R) a) * ∏ a ∈ univ.erase a, ψ ((LQ Q) (x - R) a))
    rw [← neg_mul, ← pa i j (by simpa using ne) (by simp [eE] at e; /-> e : 5 * ↑a + ↑i % 5 + 65 * (↑i / 5) < 65 ↔ 5 * ↑a + ↑j % 5 + 65 * (↑j / 5) < 65  ⊢ ↑i < 5 ↔ ↑j < 5 -/ omega)]
    --> ⊢ … = ψ ((LQ Q) (x - R) a ∘ ⇑(Equiv.swap i j)) * …
    refine congrArg₂ _ (congrArg ψ (funext fun k => ?_)) (prod_congr rfl fun b hb => congrArg ψ (funext fun k => ?_))
    --> k : Fin 10
    --> ⊢ (LQ Q) (x ∘ ⇑(Equiv.swap (eE (a, i)) (eE (a, j))) - R) a k = ((LQ Q) (x - R) a ∘ ⇑(Equiv.swap i j)) k
    · simp only [LQ_a, Pi.sub_apply, R, be, Function.comp, Equiv.swap_apply_def, eE.apply_eq_iff_eq, Prod.mk.injEq, true_and]; /-> ⊢ (rot (Q a)).symm (x (if k = i then eE (a, j) else if k = j then eE (a, i) else eE (a, k)) - ctr ↑a) = (rot (Q a)).symm (x (eE (a, if k = i then j else if k = j then i else k)) - ctr ↑a) -/ split_ifs <;> rfl
    --> hb : b ∈ univ.erase a;  k : Fin 10
    --> ⊢ (LQ Q) (x ∘ ⇑(Equiv.swap (eE (a, i)) (eE (a, j))) - R) b k = (LQ Q) (x - R) b k
    · simp [LQ_a, Equiv.swap_apply_def, ne_of_mem_erase hb, -map_sub]
  --> ⊢ (molecule 130 65 nuclei).energy f < 13 * E * ∫ (x : Config 130), f x ^ 2
  let en (x) := kinetic atm.mass ψ x + atm.potential x*ψ x^2
  have A (a : Fin 13) : HI (fun y : YY => en (y a)*(∏ b ∈ univ.erase a, ψ (y b))^2) (atm.energy ψ*(∫ x, ψ x^2)^12) := by
    let g (b) := if b = a then en else fun x => ψ x^2
    refine HI.cg ⟨Integrable.fintype_prod (f := g) fun b => by simp only [g]; split_ifs <;> [(simp only [en, atm]; fun_prop); fun_prop], integral_fintype_prod_volume_eq_prod g⟩ (fun y => ?_) ?_
    --> y : YY  ⊢ en (y a) * (∏ b ∈ univ.erase a, ψ (y b)) ^ 2 = ∏ i, g i (y i)
    all_goals rw [← mul_prod_erase _ _ (mem_univ a)]; congr 1
    --> ⊢ en (y a) = g a (y a)
    · simp [g]
    --> ⊢ (∏ b ∈ univ.erase a, ψ (y b)) ^ 2 = ∏ x ∈ univ.erase a, g x (y x)
    · rw [← prod_pow]; /-> ⊢ ∏ x ∈ univ.erase a, ψ (y x) ^ 2 = ∏ x ∈ univ.erase a, g x (y x) -/ exact prod_congr rfl fun b hb => by simp [g, ne_of_mem_erase hb]
    --> ⊢ atm.energy ψ = ∫ (x : Fin 10 → Space), g a x
    · simp [g]; /-> ⊢ atm.energy ψ = ∫ (x : Fin 10 → Space), en x -/ rfl
    --> ⊢ (∫ (x : Config 10), ψ x ^ 2) ^ 12 = ∏ x ∈ univ.erase a, ∫ (x_1 : Fin 10 → Space), g x x_1
    · rw [prod_congr rfl (g := fun _ => ∫ x, ψ x^2) fun b hb => by simp [g, ne_of_mem_erase hb]]; /-> ⊢ (∫ (x : Config 10), ψ x ^ 2) ^ 12 = ∏ x ∈ univ.erase a, ∫ (x : Config 10), ψ x ^ 2 -/ simp
  rw [Particles.energy, hc, hc]; simp only [fe]
  --> ⊢ c * ∫ (y : YY), kinetic (molecule 130 65 nuclei).mass f ((LQ Q).symm y + R) + (molecule 130 65 nuclei).potential ((LQ Q).symm y + R) * Ψ y ^ 2 < 13 * E * (c * ∫ (y : YY), Ψ y ^ 2)
  rw [W.2, (integral_congr_ae ?_).trans ((HI.sum (s := univ) fun a _ => A a).add V).2]
  --> ⊢ c * (∑ i, atm.energy ψ * (∫ (x : Config 10), ψ x ^ 2) ^ 12 + v) < 13 * E * (c * (∫ (x : Config 10), ψ x ^ 2) ^ 13)
  · rw [mul_left_comm _ c]; refine mul_lt_mul_of_pos_left ?_ c0
    --> ⊢ ∑ i, atm.energy ψ * (∫ (x : Config 10), ψ x ^ 2) ^ 12 + v < 13 * E * (∫ (x : Config 10), ψ x ^ 2) ^ 13
    simp; /-> ⊢ 13 * (atm.energy ψ * (∫ (x : Config 10), ψ x ^ 2) ^ 12) + v < 13 * E * (∫ (x : Config 10), ψ x ^ 2) ^ 13 -/ linarith [mul_lt_mul_of_pos_right h (pow_pos p 12)]
  --> ⊢ (fun y => …) =ᵐ[volume] fun x => ∑ i, en (x i) * (∏ b ∈ univ.erase i, ψ (x b)) ^ 2 + Ψ x ^ 2 * itr Q x
  have D : ∀ᵐ y : YY, ∀ a, DifferentiableAt ℝ ψ (y a) := ae_all_iff.2 fun a => (Measure.tendsto_eval_ae_ae (μ := fun _ => volume) (i := a)).eventually hψ.ae_differentiableAt
  filter_upwards [D] with y hy
  --> y : YY;  hy : ∀ (a : Fin 13), DifferentiableAt ℝ ψ (y a)
  --> ⊢ … = ∑ i, en (y i) * (∏ b ∈ univ.erase i, ψ (y b)) ^ 2 + Ψ y ^ 2 * itr Q y
  have P : (molecule 130 65 nuclei).potential ((LQ Q).symm y+R)*Ψ y^2 = (∑ a, atm.potential (y a)+itr Q y)*Ψ y^2 := by
    by_cases z : Ψ y = 0; /-> z : Ψ y = 0 -/ simp [z]
    --> z : ¬Ψ y = 0
    rw [pot_split Q _ y (fun a i => ?_) (sΨ y z)]
    --> a : Fin 13;  i : Fin 10  ⊢ ((LQ Q).symm y + R) (eE (a, i)) = rt (Q a) (y a i) + ctr ↑a
    conv_rhs => rw [← (LQ Q).apply_symm_apply y, LQ_a]
    --> ⊢ ((LQ Q).symm y + R) (eE (a, i)) = rt (Q a) ((rot (Q a)).symm ((LQ Q).symm y (eE (a, i)))) + ctr ↑a
    simp [rt, R, be]
  have K (a i k) : pd (unitOf (eE (a,i)) k) f ((LQ Q).symm y+R) = (∏ b ∈ univ.erase a, ψ (y b)) * fderiv ℝ ψ (y a) (Pi.single i ((rot (Q a)).symm (unit k))) := by
    have e : LQ Q (unitOf (eE (a,i)) k) = Pi.single a (Pi.single i ((rot (Q a)).symm (unit k))) := by
      funext b j; /-> b : Fin 13;  j : Fin 10  ⊢ (LQ Q) (unitOf (eE (a, i)) k) b j = Pi.single a (Pi.single i ((rot (Q a)).symm (unit k))) b j -/ by_cases u : b = a <;> by_cases v : j = i <;> simp [LQ_a, unitOf, Pi.single_apply, u, v]
    rw [show f = fun x => Ψ (LQ Q x + -LQ Q R) by simp [f, sub_eq_add_neg], pd_affine, e, show LQ Q ((LQ Q).symm y+R) + -LQ Q R = y by simp, pd,
      HasFDerivAt.fderiv (f := Ψ) (HasFDerivAt.finsetProd fun b _ => (hy b).hasFDerivAt.comp y (hasFDerivAt_apply b y)), ContinuousLinearMap.sum_apply, sum_eq_single a] <;> simp +contextual
  rw [P, add_mul, ← add_assoc, mul_comm (itr _ _), kinetic_eq, sumE, sum_mul, ← sum_add_distrib]
  --> ⊢ ∑ x, (∑ i, gradSqOf (eE (x, i)) f ((LQ Q).symm y + R) / (2 * (molecule 130 65 nuclei).mass (eE (x, i))) + atm.potential (y x) * Ψ y ^ 2) + Ψ y ^ 2 * itr Q y = …
  refine congrArg (· + _) (sum_congr rfl fun a _ => ?_)
  --> a : Fin 13;  x✝ : a ∈ univ
  --> ⊢ ∑ i, gradSqOf (eE (a, i)) f ((LQ Q).symm y + R) / (2 * (molecule 130 65 nuclei).mass (eE (a, i))) + atm.potential (y a) * Ψ y ^ 2 = en (y a) * (∏ b ∈ univ.erase a, ψ (y b)) ^ 2
  simp only [en, add_mul, kinetic_eq, sum_mul]; refine congrArg₂ _ (sum_congr rfl fun i _ => ?_) ?_
  --> i : Fin 10;  x✝ : i ∈ univ
  --> ⊢ … = gradSqOf i ψ (y a) / (2 * atm.mass i) * (∏ b ∈ univ.erase a, ψ (y b)) ^ 2
  · have := rot_sq (fderiv ℝ ψ (y a) ∘L .single ℝ (fun _ => Space) i) (rot (Q a)).symm
    --> this : ∑ k, (fderiv ℝ ψ (y a) ∘SL ContinuousLinearMap.single ℝ (fun x => Space) i) ((rot (Q a)).symm (unit k)) ^ 2 = ∑ k, (fderiv ℝ ψ (y a) ∘SL ContinuousLinearMap.single ℝ (fun x => Space) i) (unit k) ^ 2
    simp only [gradSqOf, K, mul_pow, ← mul_sum]; simp at this; simp only [this, atm, molecule, pd, unitOf]; /-> this : ∑ x, (fderiv ℝ ψ (y a)) (Pi.single i ((rot (Q a)).symm (unit x))) ^ 2 = ∑ x, (fderiv ℝ ψ (y a)) (Pi.single i (unit x)) ^ 2  ⊢ ((∏ b ∈ univ.erase a, ψ (y b)) ^ 2 * ∑ x, (fderiv ℝ ψ (y a)) (Pi.single i (unit x)) ^ 2) / (2 * 1) = (∑ k, (fderiv ℝ ψ (y a)) (Pi.single i (unit k)) ^ 2) / (2 * 1) * (∏ b ∈ univ.erase a, ψ (y b)) ^ 2 -/ ring
  --> ⊢ atm.potential (y a) * Ψ y ^ 2 = atm.potential (y a) * ψ (y a) ^ 2 * (∏ b ∈ univ.erase a, ψ (y b)) ^ 2
  · simp only [Ψ, ← mul_prod_erase _ _ (mem_univ a)]; /-> ⊢ atm.potential (y a) * (ψ (y a) * ∏ a ∈ univ.erase a, ψ (y a)) ^ 2 = atm.potential (y a) * ψ (y a) ^ 2 * (∏ a ∈ univ.erase a, ψ (y a)) ^ 2 -/ ring
end
end

-- Module Upper
def Upper.Facts : Prop :=
  (∀ «p» : ℕ, «p» < (Numerics.«dM») → (((Numerics.«oa» «p») < (49 : ℕ)) ∧ ((((Numerics.«os» «p») / (20 : ℕ)) = (Numerics.«hl» (Numerics.«oa» «p»))) ∧ (((Numerics.«hl» (Numerics.«oa» «p»)) < (5 : ℕ)) ∧ (((Numerics.«os» «p») % (20 : ℕ)) < (Numerics.«u_n» (Numerics.«hl» … (the rest restates the numerics in Lean)
section
noncomputable section
open QM QM.CI Numerics Finset Real
lemma uF0 (h : Upper.Facts) (r) : 0 ≤ u_F r := sum_nonneg fun j hj => mul_nonneg (h.2.2.1.2.2 j (mem_range.1 hj)).2 (exp_nonneg _)
lemma uF_s (h : Upper.Facts) {X} [NormedAddCommGroup X] [MeasurableSpace X] {f : X → ℝ} (m : Measurable f) : Slow fun x => u_F (f x) := by
  refine ⟨(GS_c _ _ _).measurable.comp m, ∑ j ∈ range u_J, u_fc j, 0, fun x => ?_⟩
  --> x : X  ⊢ |u_F (f x)| ≤ (∑ j ∈ range u_J, u_fc j) * (1 + ‖x‖) ^ 0
  rw [abs_of_nonneg (uF0 h _), pow_zero, mul_one]
  --> ⊢ u_F (f x) ≤ ∑ j ∈ range u_J, u_fc j
  exact sl fun j hj => mul_le_of_le_one_right (h.2.2.1.2.2 j hj).2 (exp_le_one_iff.2 (by nlinarith [(h.2.2.1.2.2 j hj).1, sq_nonneg (f x)]))
lemma uF_ge (h : Upper.Facts) {r : ℝ} (h0 : 0 ≤ r) : 0.999999*(1/r) ≤ u_F r + 0.00000001*(1/r^2) := by
  rcases h0.eq_or_lt with rfl|p; /-> h0 : 0 ≤ 0  ⊢ 0.999999 * (1 / 0) ≤ u_F 0 + 1e-8 * (1 / 0 ^ 2) -/ simpa using uF0 h 0
  --> p : 0 < r
  have o : umesh 0 = 0 := by simp [umesh]
  have := ((minorant_poles (r₀ := umesh 0) (n := 4) 0.00000001 (-1) (by norm_num)).add (.sum (J := u_J-1) fun j hj => minorant_gaussian (u_fc (j+1)) (h.2.2.1.2.2 (j+1) (by omega)).1)).le (x := r) h.2.2.2.1 (by norm_num) o.ge p (by linarith) (.inl (by simp only [umesh, or_true, if_true]))
  --> this : -u_fc 0 ≤ 1e-8 / r ^ 2 + -1 / r + ∑ j ∈ range (u_J - 1), u_fc (j + 1) * rexp (-u_fa (j + 1) * r ^ 2)
  rw [u_F, GS, ← Nat.sub_add_cancel h.2.2.1.1, sum_range_succ', h.2.2.1.2.1, neg_zero, zero_mul, exp_zero, mul_one_div 0.00000001]
  --> ⊢ 0.999999 * (1 / r) ≤ ∑ k ∈ range (u_J - Nat.succ 0), u_fc (k + 1) * rexp (-u_fa (k + 1) * r ^ 2) + u_fc 0 * 1 + 1e-8 / r ^ 2
  rw [neg_div] at this; /-> this : -u_fc 0 ≤ 1e-8 / r ^ 2 + -(1 / r) + ∑ j ∈ range (u_J - 1), u_fc (j + 1) * rexp (-u_fa (j + 1) * r ^ 2) -/ linarith [one_div_pos.2 p]
def atm' : Particles 10 := ⟨fun _ => 1, fun x => 0 + ∑ i, -9.99999/‖x i‖ + ∑ i, ∑ j ∈ Iio i, u_F ‖x i-x j‖, fun _ => True⟩
lemma atm_le (h : Upper.Facts) {ψ : Config 10 → ℝ} (hψ : Trial ψ) : 0.999999*atm.energy ψ ≤ atm'.energy ψ := by
  obtain ⟨F,hF⟩ := hψ.exists_approximates
  --> F : ℕ → Config 10 → ℝ;  hF : Approximates F ψ
  have w : Weight atm'.potential := Weight.add (by fun_prop) (Weight.sum _ fun i _ => Weight.sum _ fun j _ => (uF_s h (by fun_prop)).weight)
  have w0 : Weight atm.potential := (regular_molecule _ _ _).weight
  simp only [← form_self]
  --> ⊢ 0.999999 * form atm ψ ψ ≤ form atm' ψ ψ
  refine le_of_tendsto_of_tendsto' ((hF.tendsto_form hF w0).const_mul _) (hF.tendsto_form hF w) fun n => ?_
  --> n : ℕ  ⊢ 0.999999 * form atm (F n) (F n) ≤ form atm' (F n) (F n)
  have t := hF.test n; generalize F n = u at t
  --> u : Config 10 → ℝ;  t : Test u  ⊢ 0.999999 * form atm u u ≤ form atm' u u
  rw [form_self, form_self, energy_eq w t.trial, energy_eq w0 t.trial]
  --> ⊢ 0.999999 * (∑ i, (∫ (x : Config 10), gradSqOf i u x) / (2 * atm.mass i) + ∫ (x : Fin 10 → Space), atm.potential x * u x ^ 2) ≤ ∑ i, (∫ (x : Config 10), gradSqOf i u x) / (2 * atm'.mass i) + ∫ (x : Fin 10 → Space), atm'.potential x * u x ^ 2
  have A : 0.999999*(∫ x, atm.potential x*u x^2) ≤ (∫ x, atm'.potential x*u x^2) + 0.00000001*∑ i, ∑ j ∈ Iio i, ∫ x, 1/‖x i-x j‖^2*u x^2 := by
    refine ((HI.of _ (by fun_prop)).mul _).le ((HI.of _ (by fun_prop)).add ((HI.sum fun i _ => HI.sum fun j _ => .of _ (by fun_prop)).mul _)) fun x => ?_
    --> x : Fin 10 → Space
    --> ⊢ 0.999999 * (atm.potential x * u x ^ 2) ≤ atm'.potential x * u x ^ 2 + 1e-8 * ∑ i, ∑ i_1 < i, 1 / ‖x i - x i_1‖ ^ 2 * u x ^ 2
    simp only [← sum_mul, ← mul_assoc, ← add_mul]; refine mul_le_mul_of_nonneg_right ?_ (sq_nonneg _)
    --> ⊢ 0.999999 * atm.potential x ≤ atm'.potential x + 1e-8 * ∑ i, ∑ i_1 < i, 1 / ‖x i - x i_1‖ ^ 2
    have := sum_le_sum fun i (_ : i ∈ univ) => sum_le_sum fun j (_ : j ∈ Iio i) => uF_ge h (norm_nonneg (x i-x j))
    --> this : ∑ i, ∑ i_1 < i, 0.999999 * (1 / ‖x i - x i_1‖) ≤ ∑ i, ∑ i_1 < i, (u_F ‖x i - x i_1‖ + 1e-8 * (1 / ‖x i - x i_1‖ ^ 2))
    simp [atm, atm', molecule, coulomb, nuclearRepulsion, sum_add_distrib, div_eq_mul_inv, ← mul_sum] at this ⊢; /-> this : 0.999999 * ∑ i, ∑ i_1 < i, ‖x i - x i_1‖⁻¹ ≤ ∑ x_1, ∑ x_2 < x_1, u_F ‖x x_1 - x x_2‖ + 1e-8 * ∑ i, ∑ i_1 < i, (‖x i - x i_1‖ ^ 2)⁻¹  ⊢ 0.999999 * (∑ x_1, ∑ x_2 < x_1, ‖x x_1 - x x_2‖⁻¹ - 10 * ∑ i, ‖x i‖⁻¹) ≤ -(9.99999 * ∑ i, ‖x i‖⁻¹) + ∑ i, ∑ j < i, u_F ‖x i - x j‖ + 1e-8 * ∑ x_1, ∑ x_2 < x_1, (‖x x_1 - x x_2‖ ^ 2)⁻¹ -/ linarith
  have p (i) : 0 ≤ ∫ x, gradSqOf i u x := by unfold gradSqOf; /-> ⊢ 0 ≤ ∫ (x : Config 10), ∑ k, pd (unitOf i k) u x ^ 2 -/ positivity
  have B : ∑ i, ∑ j ∈ Iio i, ∫ x, 1/‖x i-x j‖^2*u x^2 ≤ 40*∑ i, ∫ x, gradSqOf i u x := by
    rw [mul_sum]; refine sum_le_sum fun i _ => (sum_le_sum fun j hj => hardy_pair t (mem_Iio.1 hj).ne').trans ?_
    --> i : Fin 10;  x✝ : i ∈ univ
    --> ⊢ ∑ i_1 < i, 4 * ∫ (x : Config 10), gradSqOf i u x ≤ 40 * ∫ (x : Config 10), gradSqOf i u x
    have : ((i:ℕ):ℝ) ≤ 10 := by exact_mod_cast i.2.le
    simp; /-> ⊢ ↑↑i * (4 * ∫ (x : Config 10), gradSqOf i u x) ≤ 40 * ∫ (x : Config 10), gradSqOf i u x -/ nlinarith [p i]
  simp only [show ∀ i, atm.mass i = 1 from fun _ => rfl, show ∀ i, atm'.mass i = 1 from fun _ => rfl, ← sum_div]
  --> ⊢ 0.999999 * ((∑ i, ∫ (x : Config 10), gradSqOf i u x) / (2 * 1) + …) ≤ (∑ i, ∫ (x : Config 10), gradSqOf i u x) / (2 * 1) + …
  linarith [sum_nonneg fun i (_ : i ∈ univ) => p i]
theorem upper (h : Upper.Facts) (hO : UO.Facts) (hI : UI.Facts) (hD : Det.Facts) {E} (hE : uen < 0.999999*E*unorm 0) : quantity < 13*E := by
  have k : ∀ p < dM, uk (os p) (oa p) := h.1
  let b (p) := uo (os p) (oa p)
  have O : CI.SpinOrbitals dM (· % 2) b := ⟨fun p hp => uf_t (ue_p hO (k p hp)) (uc_z (k p hp)), fun p hp q hq e =>
    (uo_orth hO (k p hp) (k q hq)).trans (if_congr (by have := h.2.1 p hp q hq; grind) rfl rfl)⟩
  have N : ∫ x, wave 10 5 dM (· % 2) b dv x^2 = unorm 0 := by
    simp only [sq]; rw [overlap_wave (N := 10) O rfl (dv_mem hD) (dv_mem hD), dv, LinearMap.map_sum₂]
    --> ⊢ ∑ i ∈ range dN, ((dot dM) (dc i • basis (dA i))) (∑ I ∈ range dN, dc I • basis (dA I)) = unorm 0
    simp only [unorm, map_sum, map_smul, LinearMap.smul_apply, dot0, smul_eq_mul, Nat.cast_one, Nat.cast_zero]; /-> ⊢ ∑ x ∈ range dN, ∑ x_1 ∈ range dN, dc x_1 * (dc x * if dif x dM dM x_1 dM dM = 0 then 1 else 0) = ∑ I ∈ range dN, ∑ J ∈ range dN, (dc I * if dif I dM dM J dM dM = 0 then 1 else 0) * dc J -/ sring
  refine cluster (trial_wave (v := dv) O) pauli_wave (fun x hx i => ?_) (N ▸ h.2.2.2.2.1) ?_
  --> x : Config 10;  hx : wave 10 5 dM (fun x => x % 2) b dv x ≠ 0;  i : Fin 10  ⊢ ‖x i‖ < 2.95
  · contrapose! hx
    --> hx : 2.95 ≤ ‖x i‖  ⊢ wave 10 5 dM (fun x => x % 2) b dv x = 0
    have z (p) (hp : p < dM) : b p (x i) = 0 := by
      rcases hx.eq_or_lt with e|e
      --> e : 2.95 = ‖x i‖
      · simp [b, uo, uf, ← e, uc_z (k p hp)]
      --> e : 2.95 < ‖x i‖
      · simp [b, uo, uf, bw, e.not_ge]
    refine sum_eq_zero fun A _ => mul_eq_zero_of_right _ ?_
    --> A : Listed 10 5 dM fun x => x % 2;  x✝ : A ∈ univ  ⊢ slater 5 (fun i => b (⋯.choose i)) x = 0
    refine div_eq_zero_iff.2 (.inl (Matrix.det_eq_zero_of_row_eq_zero i fun j => ?_))
    --> j : Fin 10  ⊢ Matrix.of (fun i k => sameSpin 5 i k * (fun i => b (⋯.choose i)) k (x i)) i j = 0
    exact mul_eq_zero_of_right (sameSpin 5 i j) (z _ (A.2.choose_spec.1.1 j))
  --> ⊢ atm.energy (wave 10 5 dM (fun x => x % 2) b dv) < E * ∫ (x : Config 10), wave 10 5 dM (fun x => x % 2) b dv x ^ 2
  suffices atm'.energy (wave 10 5 dM (· % 2) b dv) ≤ uen by rw [N]; /-> this : atm'.energy (wave 10 5 dM (fun x => x % 2) b dv) ≤ uen  ⊢ atm.energy (wave 10 5 dM (fun x => x % 2) b dv) < E * unorm 0 -/ linarith [atm_le h (trial_wave (up := 5) (v := dv) O)]
  have U : uen = element dM (· % 2) 0 uh ug dv dv := by
    rw [dv, element_sum]; refine sc fun I _ => sc fun J _ => ?_
    --> I : ℕ;  x✝¹ : I < dN;  J : ℕ;  x✝ : J < dN
    --> ⊢ dc I * uel I J (nout I J) * dc J = dc I * element dM (fun x => x % 2) 0 uh ug (basis (dA I)) (basis (dA J)) * dc J
    rw [elem_eq, uel]; by_cases c : nout I J ≤ 2 <;> simp only [c, if_true, if_false]
  rw [← form_self, element_wave (elements_form (S := atm') (v := fun x => -9.99999/‖x‖) (w := fun y z => u_F ‖y-z‖) (c := 0) (fun _ => rfl)
    ⟨fun _ => rfl, fun _ _ => by rw [norm_sub_rev], by fun_prop, fun _ _ _ => (uF_s h (by fun_prop)).weight⟩) O rfl (dv_mem hD) (dv_mem hD), U]
  --> ⊢ element dM (fun x => x % 2) 0 (fun p q => form₁ (fun x => -9.99999 / ‖x‖) (b p) (b q)) (fun p q r s => ∫ (y : Space) (z : Space), (b p * b q) y * (b r * b s) z * u_F ‖y - z‖) dv dv ≤ element dM (fun x => x % 2) 0 uh ug dv dv
  refine add_le_add (add_le_add le_rfl (sl fun p hp => sl fun q hq => le_of_eq ?_)) (div_le_div_of_nonneg_right ?_ zero_le_two)
  --> p : ℕ;  hp : p < dM;  q : ℕ;  hq : q < dM
  --> ⊢ (if (fun x => x % 2) p = (fun x => x % 2) q then … p q else 0) * ((dot dM) ((ann p) dv)) ((ann q) dv) = (if (fun x => x % 2) p = (fun x => x % 2) q then uh p q else 0) * ((dot dM) ((ann p) dv)) ((ann q) dv)
  · congr 2; /-> ⊢ (fun p q => form₁ (fun x => -9.99999 / ‖x‖) (b p) (b q)) p q = uh p q -/ exact uf_form (ue_p hO (k p hp)) (ue_p hO (k q hq)) (uc_z (k p hp)) (k p hp).1 (k q hq).1 _
  have W {p} (hp : p < dM) : u_W (os p) (oa p) := by
    obtain ⟨a,e,c,d⟩ := k p hp
    --> a : oa p < 49;  e : os p / 20 = hl (oa p);  c : hl (oa p) < 5;  d : os p % 20 < u_n (hl (oa p))
    exact ⟨⟨by omega, by rw [e]; exact d.trans_le (hO.1 _ c).1⟩, a, e.symm⟩
  let o (p) := u_O (os p) (oa p)
  let D (p q r s : ℕ) := (if p%2 = q%2 ∧ r%2 = s%2 then 1 else 0)*dot dM (ann r (ann p dv)) (ann s (ann q dv))
  refine HI.le (X := Space × Space) (HI.rs fun p hp => HI.rs fun q hq => HI.rs fun r hr => HI.rs fun s hs => (?_ : HI (fun z : Space × Space => (bw ‖z.1‖*bw ‖z.2‖)^2*(u_F ‖z.1-z.2‖*(D p q r s*(o p z.1*o q z.1*(o r z.2*o s z.2))))) _))
    (HI.rs fun p hp => HI.rs fun q hq => HI.rs fun r hr => HI.rs fun s hs => (?_ : HI (fun z : Space × Space => u_F ‖z.1-z.2‖*(D p q r s*(o p z.1*o q z.1*(o r z.2*o s z.2)))) _)) fun z => ?_
  --> p : ℕ;  hp : p < dM;  q : ℕ;  hq : q < dM;  r : ℕ;  hr : r < dM;  s : ℕ;  hs : s < dM
  --> ⊢ HI (fun z => (bw ‖z.1‖ * bw ‖z.2‖) ^ 2 * (u_F ‖z.1 - z.2‖ * (D p q r s * (o p z.1 * o q z.1 * (o r z.2 * o s z.2))))) ((if (fun x => x % 2) p = (fun x => x % 2) q ∧ (fun x => x % 2) r = (fun x => x % 2) s then … p q r s else 0) * ((dot dM) ((ann r) ((ann p) dv))) ((ann s) ((ann q) dv)))
  · have I := ((((O.trial p hp).rapid.mul_slow (O.trial q hq).rapid.slow).tensor ((O.trial r hr).rapid.mul_slow (O.trial s hs).rapid.slow)).mul_slow (uF_s h (f := fun z : Space × Space => ‖z.1-z.2‖) (by fun_prop))).integrable
    --> I : Integrable (fun x => b p x.1 * b q x.1 * (b r x.2 * b s x.2) * u_F ‖x.1 - x.2‖) volume
    refine (HI.mul ⟨I, integral_prod _ I⟩ (D p q r s)).cg (fun z => ?_) ?_
    --> z : Space × Space  ⊢ … = D p q r s * (b p z.1 * b q z.1 * (b r z.2 * b s z.2) * u_F ‖z.1 - z.2‖)
    · simp only [b, o, uo, uf, u_O, u_G]; ring
    --> ⊢ … * … = D p q r s * ∫ (x : Space) (y : Space), b p (x, y).1 * b q (x, y).1 * (b r (x, y).2 * b s (x, y).2) * u_F ‖(x, y).1 - (x, y).2‖
    · simp only [D, Pi.mul_apply]; /-> ⊢ (if p % 2 = q % 2 ∧ r % 2 = s % 2 then ∫ (y : Space) (z : Space), b p y * b q y * (b r z * b s z) * u_F ‖y - z‖ else 0) * … = (if p % 2 = q % 2 ∧ r % 2 = s % 2 then 1 else 0) * ((dot dM) ((ann r) ((ann p) dv))) ((ann s) ((ann q) dv)) * ∫ (y : Space) (z : Space), b p y * b q y * (b r z * b s z) * u_F ‖y - z‖ -/ split_ifs <;> ring
  --> p : ℕ;  hp : p < dM;  q : ℕ;  hq : q < dM;  r : ℕ;  hr : r < dM;  s : ℕ;  hs : s < dM
  --> ⊢ HI (fun z => u_F ‖z.1 - z.2‖ * (D p q r s * (o p z.1 * o q z.1 * (o r z.2 * o s z.2)))) ((if (fun x => x % 2) p = (fun x => x % 2) q ∧ (fun x => x % 2) r = (fun x => x % 2) s then ug p q r s else 0) * ((dot dM) ((ann r) ((ann p) dv))) ((ann s) ((ann q) dv)))
  · refine ((u_eri hI (W hp) (W hq) (W hr) (W hs)).mul (D p q r s)).cg (fun z => by simp only [o]; ring) ?_
    --> ⊢ … * … = D p q r s * ∑ n ∈ range 13, angU n (oa p) (oa q) (oa r) (oa s) * u_R n (os p) (os q) (os r) (os s)
    simp only [D, ug, uang]; /-> ⊢ (if p % 2 = q % 2 ∧ r % 2 = s % 2 then … else 0) * ((dot dM) ((ann r) ((ann p) dv))) ((ann s) ((ann q) dv)) = (if p % 2 = q % 2 ∧ r % 2 = s % 2 then 1 else 0) * ((dot dM) ((ann r) ((ann p) dv))) ((ann s) ((ann q) dv)) * ∑ n ∈ range 13, angU n (oa p) (oa q) (oa r) (oa s) * u_R n (os p) (os q) (os r) (os s) -/ split_ifs <;> ring
  --> z : Space × Space
  --> ⊢ ∑ i ∈ range dM, ∑ i_1 ∈ range dM, ∑ i_2 ∈ range dM, ∑ i_3 ∈ range dM, (bw ‖z.1‖ * bw ‖z.2‖) ^ 2 * (u_F ‖z.1 - z.2‖ * (D i i_1 i_2 i_3 * (o i z.1 * o i_1 z.1 * (o i_2 z.2 * o i_3 z.2)))) ≤ ∑ i ∈ range dM, ∑ i_1 ∈ range dM, ∑ i_2 ∈ range dM, ∑ i_3 ∈ range dM, u_F ‖z.1 - z.2‖ * (D i i_1 i_2 i_3 * (o i z.1 * o i_1 z.1 * (o i_2 z.2 * o i_3 z.2)))
  simp only [← mul_sum]
  --> ⊢ (bw ‖z.1‖ * bw ‖z.2‖) ^ 2 * (u_F ‖z.1 - z.2‖ * ∑ i ∈ range dM, ∑ i_1 ∈ range dM, ∑ i_2 ∈ range dM, ∑ i_3 ∈ range dM, D i i_1 i_2 i_3 * …) ≤ u_F ‖z.1 - z.2‖ * ∑ i ∈ range dM, ∑ i_1 ∈ range dM, ∑ i_2 ∈ range dM, ∑ i_3 ∈ range dM, D i i_1 i_2 i_3 * …
  exact mul_le_of_le_one_left (mul_nonneg (uF0 h _) (dv_pos dv _ _)) (pow_le_one₀ (mul_nonneg (bw0 _) (bw0 _)) (mul_le_one₀ (bw1 _) (bw0 _) (bw1 _)))
end
end

-- Module Main
def Main.Facts : Prop :=
  ((-(1687.36441 : ℝ)) ≤ (((Numerics.«ebase») + ((13 : ℝ) * ((Numerics.«eatom»)))))) ∧
  ((((((Numerics.«uen») / (Numerics.«unorm» (0 : ℕ))) / (0.999999 : ℝ)) * (13 : ℝ))) < (-(1673.8028 : ℝ))) ∧
  True
theorem Facts.LI (h : _root_.Facts) : LI.Facts :=
  ⟨h.1, h.2.1, trivial⟩
theorem Facts.Pot (h : _root_.Facts) : Pot.Facts :=
  ⟨h.2.2.1, h.2.2.2.1, h.2.2.2.2.1, h.2.2.2.2.2.1, trivial⟩
theorem Facts.One (h : _root_.Facts) : One.Facts :=
  ⟨h.2.2.2.2.2.2.1, h.2.2.2.2.2.2.2.1, trivial⟩
theorem Facts.Sos (h : _root_.Facts) : Sos.Facts :=
  ⟨h.2.2.2.2.2.2.2.2.1, h.2.2.2.2.2.2.2.2.2.1, h.2.2.2.2.2.2.2.2.2.2.1, trivial⟩
theorem Facts.Baz (h : _root_.Facts) : Baz.Facts := …  -- left out, as it's much like another proof
theorem Facts.Lower (h : _root_.Facts) : Lower.Facts := …  -- left out, as it's much like another proof
theorem Facts.UO (h : _root_.Facts) : UO.Facts :=
  ⟨h.2.2.2.2.2.2.2.2.2.2.2.2.2.2.2.2.2.2.2.2.2.2.1, trivial⟩
theorem Facts.UI (h : _root_.Facts) : UI.Facts :=
  ⟨h.2.2.2.2.2.2.2.2.2.2.2.2.2.2.2.2.2.2.2.2.2.2.2.1, h.2.2.2.2.2.2.2.2.2.2.2.2.2.2.2.2.2.2.2.2.2.2.2.2.1, trivial⟩
theorem Facts.Det (h : _root_.Facts) : Det.Facts :=
  ⟨h.2.2.2.2.2.2.2.2.2.2.2.2.2.2.2.2.2.2.2.2.2.2.2.2.2.1, trivial⟩
theorem Facts.Upper (h : _root_.Facts) : Upper.Facts :=
  ⟨h.2.2.2.2.2.2.2.2.2.2.2.2.2.2.2.2.2.2.2.2.2.2.2.2.2.2.1, h.2.2.2.2.2.2.2.2.2.2.2.2.2.2.2.2.2.2.2.2.2.2.2.2.2.2.2.1, h.2.2.2.2.2.2.2.2.2.2.2.2.2.2.2.2.2.2.2.2.2.2.2.2.2.2.2.2.1, h.2.2.2.2.2.2.2.2.2.2.2.2.2.2.2.2.2.2.2.2.2.2.2.2.2.2.2.2.2.1, h.2.2.2.2.2.2.2.2.2.2.2.2.2.2.2.2.2.2.2.2.2.2.2.2.2.2.2.2.2.2.1, trivial⟩
theorem Facts.Main (h : _root_.Facts) : Main.Facts :=
  ⟨h.2.2.2.2.2.2.2.2.2.2.2.2.2.2.2.2.2.2.2.2.2.2.2.2.2.2.2.2.2.2.2.1, h.2.2.2.2.2.2.2.2.2.2.2.2.2.2.2.2.2.2.2.2.2.2.2.2.2.2.2.2.2.2.2.2.1, trivial⟩
section
open Numerics in
lemma fin_up (h : Upper.Facts) (a : UO.Facts) (b : UI.Facts) (c : Det.Facts) {B : ℝ} (k : uen/unorm 0/0.999999*13 < B) : quantity < B := by
  have := upper h a b c (E := B/13) (by
    --> ⊢ uen < 0.999999 * (B / 13) * unorm 0
    rw [← div_lt_iff₀ h.2.2.2.2.1, ← div_lt_iff₀' (by norm_num)]; /-> ⊢ uen / unorm 0 / 0.999999 < B / 13 -/ linarith)
  --> this : quantity < 13 * (B / 13)
  linarith
theorem main : Facts → Claim (-1687.36441) ∧ ¬Claim (-1673.8028) :=
  fun h => ⟨le_trans h.Main.1 (lower h.Lower h.Baz h.LI h.One h.Pot h.Sos), not_le.2 (fin_up h.Upper h.UO h.UI h.Det h.Main.2.1)⟩
end
```
